# The two-dimensional Wigner crystal: bounds proved in Lean

## Problem

I want rigorous lower and upper bounds on the ground-state energy of the two-dimensional electron gas at a density low enough that it forms a Wigner crystal, in hartree per electron. There is one electron for each 60° rhombus of side 76.18 bohr, so the Wigner–Seitz radius is 40 bohr. You may not assume that the electrons form a lattice. The electrons are nonrelativistic, have spin 1/2 and repel as 1/r, and a rigid, uniform positive background makes the system neutral. The energy includes the background's own. The n² electrons move in a plane, and the background covers n × n cells of it, in the limit of large n.

## Result

The exact value is between -0.024912762 and -0.024295727. The bounds differ by 2.5% of the size of the lower one.

## The claim in Lean 4

```lean
import Mathlib

open MeasureTheory

abbrev Space := EuclideanSpace ℝ (Fin 2)

/-- `ψ` is a normalised state of `N` electrons, of which the first `up` have spin up. -/
def IsState (N up : ℕ) (ψ : (Fin N → Space) → ℝ) : Prop :=
  ContDiff ℝ (⊤ : ℕ∞) ψ ∧ HasCompactSupport ψ ∧
    (∀ i j : Fin N, i ≠ j → (i.val < up ↔ j.val < up) → ∀ x, ψ (x ∘ Equiv.swap i j) = -ψ x) ∧
    ∫ x, ψ x ^ 2 = 1

noncomputable def kinetic {N : ℕ} (ψ : (Fin N → Space) → ℝ) : ℝ :=
  1 / 2 * ∫ x, ∑ i, ∑ k, fderiv ℝ ψ x (Pi.single i (EuclideanSpace.single k 1)) ^ 2

/-- The mean energy of `ψ`, if particles at `x` have the potential energy `V x`. -/
noncomputable def energy {N : ℕ} (V ψ : (Fin N → Space) → ℝ) : ℝ :=
  kinetic ψ + ∫ x, V x * ψ x ^ 2

/-- The edges of a cell, which has one electron and a unit of uniform positive charge. -/
noncomputable def edge : Fin 2 → Space :=
  ![!₂[76.18, 0], !₂[38.09, 38.09 * √3]]

/-- The electric potential at `r` of the positive charge in `n` cells along each edge. -/
noncomputable def background (n : ℕ) (r : Space) : ℝ :=
  ∫ t in Set.Icc (0 : Fin 2 → ℝ) (fun _ => n), 1 / ‖r - ∑ k, t k • edge k‖

/-- The Coulomb energy of electrons at `x` and of that positive charge. -/
noncomputable def coulomb {N : ℕ} (n : ℕ) (x : Fin N → Space) : ℝ :=
  (∑ i, ∑ j ∈ Finset.Iio i, 1 / ‖x i - x j‖) - (∑ i, background n (x i)) +
    (∫ t in Set.Icc (0 : Fin 2 → ℝ) (fun _ => n), background n (∑ k, t k • edge k)) / 2

/-- At every large enough size, every state's energy per electron is at least `bound`. -/
def Claim (bound : ℝ) : Prop :=
  ∀ᶠ n : ℕ in Filter.atTop, ∀ ψ, IsState (n ^ 2) (n ^ 2 / 2) ψ →
    n ^ 2 * bound ≤ energy (coulomb n) ψ
```

## Numerical facts

These assertions were checked in ball arithmetic. The proof assumes them, as the proposition `Facts` about exact real numbers, with their definitions in the namespace `Numerics`. A body of `...` stands for an array in the certificate.

```python
# ===== split =====

# ---- A split 1/r = f + w of the Coulomb kernel, in two or three dimensions ----
# f is erf(alpha r)/r plus a correction, whose spectrum is the sum over j and m of
# split_coeff(j, m) s^(2m) exp(-s^2), with s = split_width(j) k.
def split_dim() -> Nat: ...
def split_alpha() -> Real: ...
def split_terms() -> Nat: ...
def split_length() -> Nat: ...
def split_width(j: Nat) -> Real: ...
def split_limb(j: Nat, m: Nat, i: Nat) -> Real: ...

assert split_dim() == 2 or split_dim() == 3
assert 0 < split_alpha()
assert 0 < split_length()
assert all(0 < split_width(j) for j in range(split_terms()))

# The terms cancel to many digits, so a coefficient is the sum of two floats.
def split_coeff(j: Nat, m: Nat) -> Real:
    return split_limb(j, m, 0) + split_limb(j, m, 1)

# The coefficients of m! times the Laguerre polynomial of degree m and order d/2 - 1.
@table(split_length(), split_length())
def split_laguerre(m: Nat, l: Nat) -> Real:
    return (1 if l == 0 else 0) if m == 0 else (
        (split_dim() / 2 + (m - 1 + l)) * split_laguerre(m - 1, l)
        - (0 if l == 0 else split_laguerre(m - 1, l - 1)))

# In real space the correction has the same form, with these coefficients and s = split_rate(j) r.
@table(split_terms(), split_length())
def split_dual(j: Nat, l: Nat) -> Real:
    return (sqrt(pi) / split_width(j)) ** split_dim() * sum(
        split_coeff(j, m) * split_laguerre(m, l) for m in range(split_length()))

def split_rate(j: Nat) -> Real:
    return 1 / (2 * split_width(j))

# f(0), and the integral of w.
split_origin = 2 / sqrt(pi) * split_alpha() + sum(split_dual(j, 0) for j in range(split_terms()))
split_integral = 2 / (split_dim() - 1) * (sqrt(pi) / split_alpha()) ** (split_dim() - 1) - sum(
    (sqrt(pi) / split_rate(j)) ** split_dim()
    * sum(split_dual(j, m) * split_laguerre(m, 0) for m in range(split_length()))
    for j in range(split_terms()))

# The floor, which w must exceed, is the sum of split_floor_coeff(m) exp(-split_floor_rate(m) r^2).
def split_floor_terms() -> Nat: ...
def split_floor_rate(m: Nat) -> Real: ...
def split_floor_coeff(m: Nat) -> Real: ...

assert all(0 <= split_floor_rate(m) for m in range(split_floor_terms()))

# The lower bound at a given volume per electron, apart from the energy of particles that interact by the floor.
def split_bound(volume: Real) -> Real:
    return -(split_origin / 2 + split_integral / (2 * volume))

# Function 0 is r w(r), and function 1 is 2 (pi k)^(d-1) times the spectrum of f. Term 0 of each is Ewald's.
def split_bell_rate(f: Nat, j: Nat) -> Real:
    return (split_alpha() if j == 0 else split_rate(j - 1)) if f == 0 else (
        1 / (2 * split_alpha()) if j == 0 else split_width(j - 1))

def split_bell_coeff(f: Nat, j: Nat, m: Nat) -> Real:
    return (1 if m == 0 else 0) if j == 0 else split_bell_rate(f, j) ** (2 * m) * (
        -split_dual(j - 1, m) if f == 0 else 2 * pi ** (split_dim() - 1) * split_coeff(j - 1, m))

# The test below is given both, with further terms that subtract r times the floor from the first.
split_bells = split_terms() + 1
bells_count = 2
bells_terms = split_bells + split_floor_terms()
bells_length = split_length()

def bells_kind(f: Nat, j: Nat) -> Nat:
    return ((1 if f == 0 else 3 - split_dim()) if j == 0 else 0) if j < split_bells else 0

@table(bells_count, bells_terms)
def bells_rate(f: Nat, j: Nat) -> Real:
    return split_bell_rate(f, j) if j < split_bells else sqrt(split_floor_rate(j - split_bells))

def bells_power(f: Nat, j: Nat, m: Nat) -> Nat:
    return (0 if j == 0 else 2 * m + (1 if f == 0 else split_dim() - 1)) if j < split_bells else 1

@table(bells_count, bells_terms, bells_length)
def bells_coeff(f: Nat, j: Nat, m: Nat) -> Real:
    return split_bell_coeff(f, j, m) if j < split_bells else (
        -split_floor_coeff(j - split_bells) if f == 0 and m == 0 else 0)


# ===== marks =====

# needs: split
# ---- Rules for particles that carry marks ----
# This part adds up the rules of a certificate into four quadratic forms, which the next part shows to be nonnegative.
# Then N particles that interact by the split's floor have at least the energy N marks_mu().
marks_dim = split_dim()
def marks_mu() -> Real: ...

# Every radial function is a combination of the Gaussians exp(-marks_rate(m) s), where s = r^2.
marks_rates = split_floor_terms()
def marks_rate(m: Nat) -> Real:
    return split_floor_rate(m)
def marks_potential(b: Nat, m: Nat) -> Real: ...

# Mark 0 is the constant, mark 2 the velocity, and any other mark i <= marks_last() a derivative of potential i // 3.
def marks_last() -> Nat: ...
def marks_rank(i: Nat) -> Nat:
    return 1 if i == 2 else i % 3

# A pair of particles has a slot for each mark of the first, and then for each nonconstant mark of the second.
def marks_in_slot(j: Nat) -> Nat:
    return j if j <= marks_last() else j - marks_last()

def marks_mirror(j: Nat) -> Nat:
    return j + marks_last() if 0 < j and j <= marks_last() else j - marks_last()

# A feature is a mark times a power of the screening factor t. All powers are below marks_degree().
def marks_degree() -> Nat: ...
def marks_features() -> Nat: ...
def marks_feature_mark(u: Nat) -> Nat: ...
def marks_feature_power(u: Nat) -> Nat: ...

# Rules of kind 0 (density) and 1 (moment) name two marks, those of kind 2 (wave) two features, and those of kind 3
# (field) one slot. The level is the number of indices that are contracted, or 3 for the Laplacian between scalars.
def marks_rules(kind: Nat) -> Nat: ...
def marks_index(kind: Nat, r: Nat, side: Nat) -> Nat: ...
def marks_power(kind: Nat, r: Nat, side: Nat) -> Nat: ...
def marks_level(kind: Nat, r: Nat) -> Nat: ...
def marks_coeff(kind: Nat, r: Nat, m: Nat) -> Real: ...

def marks_wave_mark(r: Nat, side: Nat) -> Nat:
    return marks_feature_mark(marks_index(2, r, side))

def marks_wave_power(r: Nat, side: Nat) -> Nat:
    return marks_feature_power(marks_index(2, r, side))

assert marks_last() % 3 == 2 and 0 < marks_degree() and 2 * marks_last() + 4 * marks_degree() + marks_features() < 1000
assert all(0 < marks_rate(m) for m in range(marks_rates))
assert all(marks_feature_mark(u) <= marks_last() and marks_feature_power(u) < marks_degree() for u in range(marks_features()))
assert all(marks_index(kind, r, 0) <= marks_last() and marks_index(kind, r, 1) <= marks_last()
           and marks_power(kind, r, 0) < marks_degree()
           and marks_rank(marks_index(kind, r, 0)) == marks_level(kind, r)
           and marks_rank(marks_index(kind, r, 1)) == marks_level(kind, r)
           for kind in range(2) for r in range(marks_rules(kind)))
assert all(marks_index(1, r, 1) != 0 and marks_index(1, r, 1) != 2 for r in range(marks_rules(1)))
assert all(marks_index(2, r, side) < marks_features() and (marks_level(2, r) < 3 or marks_rank(marks_wave_mark(r, side)) == 0)
           for r in range(marks_rules(2)) for side in range(2))
assert all(marks_level(3, r) < 2 and marks_level(3, r) <= marks_in_slot(marks_index(3, r, 0)) % 3
           and marks_power(3, r, 0) + 1 < marks_degree() and marks_power(3, r, 1) + 1 < marks_degree()
           and marks_index(3, r, 0) <= 2 * marks_last() and marks_in_slot(marks_index(3, r, 0)) != 2
           and (marks_index(3, r, 0) == 0 or marks_last() < marks_index(3, r, 0)
                or marks_index(3, r, 0) % 3 == 1 and 3 < marks_index(3, r, 0)) for r in range(marks_rules(3)))

# A key names the monomial t1^a t2^b s^p contract(q, X_i, X_j). A function of the key stands for the polynomial with
# those coefficients. So marks_term is one monomial, and the rules below read as they do on paper.
def marks_key(q: Nat, i: Nat, j: Nat, a: Nat, b: Nat, p: Nat) -> Nat:
    return ((((q * 1000 + i) * 1000 + j) * 1000 + a) * 1000 + b) * 1000 + p

def marks_term(key: Nat, q: Nat, i: Nat, j: Nat, a: Nat, b: Nat, p: Nat) -> Real:
    return 1.0 if key == marks_key(q, i, j, a, b, p) else 0.0

# Gaussian m of the n-th derivative of potential b.
@table(marks_last() // 3 + 1, 4, marks_rates)
def marks_profile(b: Nat, n: Nat, m: Nat) -> Real:
    return marks_potential(b, m) * (-marks_rate(m)) ** n

# Gaussian m of the n-th derivative of the weight that defines mark i, times t1^a t2^b s^p and the value of slot j.
def marks_weight(key: Nat, i: Nat, n: Nat, j: Nat, a: Nat, b: Nat, p: Nat, m: Nat) -> Real:
    return ((2 + 4 * real(n) / marks_dim) * marks_profile(i // 3, n + 1, m) * marks_term(key, 0, 0, j, a, b, p)
            + 4 / marks_dim * marks_profile(i // 3, n + 2, m) * marks_term(key, 0, 0, j, a, b, p + 1) if i % 3 == 0
            else real(2) ** (i % 3) * marks_profile(i // 3, i % 3 + n, m) * marks_term(key, 0, 0, j, a, b, p))

# Gaussian m of contraction p in the kernel of wave rule r, by Wick's theorem.
@table(marks_rules(2), 3, marks_rates)
def marks_wick(r: Nat, p: Nat, m: Nat) -> Real:
    left = marks_rank(marks_wave_mark(r, 0))
    right = marks_rank(marks_wave_mark(r, 1))
    q = marks_level(2, r)
    return marks_coeff(2, r, m) * (
        (-1) ** (right + p) * choose(left - q, p - q) * choose(right - q, p - q) * factorial(p - q)
        * (2 * marks_rate(m)) ** (left + right - q - p) if q <= p and p <= left and p <= right else 0)

def marks_kernel(key: Nat, r: Nat, m: Nat) -> Real:
    def term(q: Nat, p: Nat) -> Real:
        return marks_term(key, q, marks_wave_mark(r, 0), marks_mirror(marks_wave_mark(r, 1)),
                          marks_wave_power(r, 0), marks_wave_power(r, 1), p)
    return sum(marks_wick(r, q, m) * term(q, 0) for q in range(3)) if marks_level(2, r) < 3 else (
        marks_coeff(2, r, m) * (2 * real(marks_dim) * marks_rate(m) * term(0, 0) - 4 * marks_rate(m) ** 2 * term(0, 1)))

# F.v + div F / 2 for field rule r with the weight exp(-marks_rate(m) s), while the other particle's label stays fixed,
def marks_field(key: Nat, r: Nat, m: Nat) -> Real:
    q = marks_level(3, r)
    j = marks_index(3, r, 0)
    def term(level: Nat, i: Nat, slot: Nat, p: Nat) -> Real:
        return marks_term(key, level, i, slot, marks_power(3, r, 0) + 1, marks_power(3, r, 1), p)
    own = ((1 - real(q)) * term(0, 0, j + 1, 0) + real(marks_dim) ** q * term(0, 0, j - 1, 1 - q) - term(q, 1, j, 0)
           if 0 < j and j <= marks_last() else 0)
    return (marks_term(key, q, 2, j, marks_power(3, r, 0), marks_power(3, r, 1), 0) - marks_rate(m) * term(0, 0, j, 1 - q)
            + ((1 - real(q)) * (marks_dim + marks_in_slot(j) % 3) * term(0, 0, j, 0)
               - (marks_power(3, r, 0) + 1) * term(q, 1, j, 0) + own) / 2)

# and what the change in that label adds, through Gaussian m of the potentials.
def marks_echo(key: Nat, r: Nat, m: Nat) -> Real:
    q = marks_level(3, r)
    j = marks_index(3, r, 0)
    a = marks_power(3, r, 0) + 1
    b = marks_power(3, r, 1) + 1
    i = marks_in_slot(j)
    screening = marks_profile(0, 1, m) * marks_term(key, 0, 0, j, a, b, 1 - q)
    return (0 if j <= marks_last() else (-1) ** (i % 3) * (1 - 1 / marks_dim if i % 3 == 2 else 1) * (
        marks_weight(key, i, 1, 0, a, b, i % 3 - q + 1, m)
        + (i % 3 + q * (real(marks_dim) + i % 3 - 2)) / 2 * marks_weight(key, i, 0, 0, a, b, i % 3 - q, m))
        - screening) - marks_power(3, r, 1) * screening

# The energy of an ordered pair has terms with one Gaussian,
def marks_rules_at(key: Nat, m: Nat) -> Real:
    return (split_floor_coeff(m) / 2 * marks_term(key, 0, 0, 0, 0, 0, 0)
            + sum(marks_coeff(0, r, 0) * marks_profile(0, 0, m) * marks_term(
                key, marks_level(0, r), marks_index(0, r, 0), marks_index(0, r, 1), marks_power(0, r, 0), 0, 0)
                for r in range(marks_rules(0)))
            + sum(marks_coeff(1, r, 0) * marks_weight(
                key, marks_index(1, r, 1), 0, marks_index(1, r, 0), marks_power(1, r, 0), 0, 0, m)
                for r in range(marks_rules(1)))
            - sum(marks_kernel(key, r, m) for r in range(marks_rules(2)))
            + sum(marks_coeff(3, r, m) * marks_field(key, r, m) for r in range(marks_rules(3))))

@table(3, marks_last() + 1, 2 * marks_last() + 1, marks_degree(), marks_degree(), 4, marks_rates)
def marks_simple(q: Nat, i: Nat, j: Nat, a: Nat, b: Nat, p: Nat, m: Nat) -> Real:
    return marks_rules_at(marks_key(q, i, j, a, b, p), m)

# and terms with two.
@table(1, 1, 2 * marks_last() + 1, marks_degree(), marks_degree(), 4, marks_rates, marks_rates)
def marks_double(q: Nat, i: Nat, j: Nat, a: Nat, b: Nat, p: Nat, m: Nat, n: Nat) -> Real:
    return sum(marks_coeff(3, r, m) * marks_echo(marks_key(q, i, j, a, b, p), r, n) for r in range(marks_rules(3)))

def marks_ordered(q: Nat, i: Nat, j: Nat, a: Nat, b: Nat, p: Nat, m: Nat, n: Nat) -> Real:
    return (marks_simple(q, i, j, a, b, p, m) if q < 3 and i < marks_last() + 1 else 0) if n == 0 else (
        marks_double(q, i, j, a, b, p, m, n - 1) if q < 1 and i < 1 else 0)

# The spectrum of the wave rules.
def marks_spectrum(key: Nat, m: Nat) -> Real:
    return sum(marks_coeff(2, r, m) * (
        marks_term(key, marks_level(2, r), marks_index(2, r, 0), marks_index(2, r, 1), 0, 0, 0) if marks_level(2, r) < 3
        else marks_term(key, 0, marks_index(2, r, 0), marks_index(2, r, 1), 0, 0, 1))
        for r in range(marks_rules(2))) / sqrt(marks_rate(m)) ** marks_dim

# The value of a wave rule's kernel at the origin, where only the full contraction of equal ranks remains.
@table(marks_rules(2))
def marks_origin(r: Nat) -> Real:
    return sum(marks_wick(r, marks_rank(marks_wave_mark(r, 0)), m) if marks_level(2, r) < 3
               else marks_coeff(2, r, m) * (2 * real(marks_dim) * marks_rate(m)) for m in range(marks_rates)
               ) if marks_rank(marks_wave_mark(r, 0)) == marks_rank(marks_wave_mark(r, 1)) else 0

# t times the excess of one particle's energy over marks_mu(). The variable t1 is sqrt(t), and X_2 is mark 2 over t1.
def marks_single(key: Nat) -> Real:
    def term(q: Nat, i: Nat, j: Nat, a: Nat) -> Real:
        return marks_term(key, q, i, j, 2 * a + (1 if i == 2 else 0) + (1 if j == 2 else 0), 0, 0)
    def rule(kind: Nat, r: Nat, a: Nat) -> Real:
        return marks_coeff(kind, r, 0) * term(
            marks_level(kind, r), marks_index(kind, r, 0), marks_index(kind, r, 1), marks_power(kind, r, 0) + a)
    return (marks_term(key, 1, 2, 2, 0, 0, 0) / 2 - marks_mu() * term(0, 0, 0, 1)
            + sum(rule(0, r, 1) - rule(0, r, 0) for r in range(marks_rules(0)))
            - sum(rule(1, r, 0) for r in range(marks_rules(1)))
            - sum(marks_origin(r) * term(marks_rank(marks_wave_mark(r, 0)), marks_wave_mark(r, 0), marks_wave_mark(r, 1),
                                         marks_wave_power(r, 0) + marks_wave_power(r, 1) + 1) for r in range(marks_rules(2))))

# The forms to be tested: 0 for a pair, 1 for the waves, 2 for a single particle, and 3 is the local density's profile.
form_dim = marks_dim
form_count = 4

def form_size(f: Nat) -> Nat:
    return 2 * marks_last() + 1 if f == 0 else marks_features() if f == 1 else marks_last() + 1 if f == 2 else 1

def form_rank(f: Nat, i: Nat) -> Nat:
    return marks_rank(marks_in_slot(i) if f == 0 else marks_feature_mark(i) if f == 1 else i)

def form_degree(f: Nat, side: Nat) -> Nat:
    return marks_degree() if f == 0 else 4 * marks_degree() + 1 if f == 2 and side == 0 else 1

def form_rates(f: Nat) -> Nat:
    return (marks_rates + 1) * marks_rates if f == 0 else 1 if f == 2 else marks_rates

def form_rate(f: Nat, m: Nat) -> Real:
    return marks_rate(m % marks_rates) + (0 if m // marks_rates == 0 else marks_rate(m // marks_rates - 1)) if f == 0 else (
        1 / (4 * marks_rate(m)) if f == 1 else 0 if f == 2 else marks_rate(m))

def form_coeff(f: Nat, q: Nat, i: Nat, j: Nat, a: Nat, b: Nat, p: Nat, m: Nat) -> Real:
    key = marks_key(q, i, j, a, b, p)
    return (marks_ordered(q, i, j, a, b, p, m % marks_rates, m // marks_rates)
            + (-1) ** (form_rank(0, i) + form_rank(0, j))
            * marks_ordered(q, marks_mirror(i), marks_mirror(j), b, a, p, m % marks_rates, m // marks_rates) if f == 0
            else marks_spectrum(key, m) if f == 1 else marks_single(key) if f == 2
            else marks_profile(0, 0, m) * marks_term(key, 0, 0, 0, 0, 0, 0))


# ===== forms =====

# needs: marks
# ---- Invariant quadratic forms of multipoles are nonnegative ----
# Form f < form_count is the sum of
#     form_coeff(f, q, i, j, a, b, p, m) t1^a t2^b r^(2p) exp(-form_rate(f, m) r^2) contract(q, X_i, X_j, x),
# with q < 3, p < 4, r = |x| and 0 <= t1, t2 <= 1.
# Each of its sectors gives a matrix function of (r, t1, t2), called a task.
forms_sectors = min(3, form_dim)

def forms_form(s: Nat) -> Nat:
    return s // forms_sectors

def forms_degree(s: Nat, side: Nat) -> Nat:
    return form_degree(forms_form(s), side)

# The coefficient of t1^a t2^b r^e times Gaussian m, between multipoles i and j in task s.
def forms_sector(s: Nat, i: Nat, j: Nat, m: Nat, e: Nat, a: Nat, b: Nat) -> Real:
    sigma = s % forms_sectors
    left = form_rank(forms_form(s), i)
    right = form_rank(forms_form(s), j)
    return sum(
        sum((form_dim / (real(form_dim) - 1) if q == 2 and sigma == 0 else 2.0 if q == 2 and sigma == 1 else 1.0)
            * form_coeff(forms_form(s), q, i, j, a, b, p, m) if left - q + (right - q) + 2 * p == e else 0
            for p in range(4)) if sigma <= q and q <= left and q <= right else 0 for q in range(3))

# The task's matrix has a row for each multipole that takes part. It is folded onto its lower triangle.
def forms_rows(s: Nat) -> Nat: ...
def forms_row(s: Nat, i: Nat) -> Nat: ...

def forms_folded(s: Nat, i: Nat, j: Nat, m: Nat, e: Nat, a: Nat, b: Nat) -> Real:
    return forms_sector(s, forms_row(s, i), forms_row(s, j), m, e, a, b) + (
        forms_sector(s, forms_row(s, j), forms_row(s, i), m, e, a, b) if j < i else 0)

def forms_cells() -> Nat: ...
def forms_cell(i: Nat, j: Nat) -> Nat:
    return i * (i + 1) // 2 + j

# Each row and column is divided by the square root of its slowest Gaussian, the guard. The entries are then
# combinations of shapes r^power exp(-excess r^2). A shape names its Gaussian and the guards of row and column.
def forms_guard(s: Nat, i: Nat) -> Nat: ...
def forms_shapes() -> Nat: ...
def forms_power(s: Nat, w: Nat) -> Nat: ...
def forms_gaussian(s: Nat, w: Nat, which: Nat) -> Nat: ...

def forms_excess(s: Nat, w: Nat) -> Real:
    def rate(which: Nat) -> Real:
        return form_rate(forms_form(s), forms_gaussian(s, w, which))
    return 0 if forms_gaussian(s, w, 1) == forms_gaussian(s, w, 0) and (
        forms_gaussian(s, w, 2) == forms_gaussian(s, w, 0)) else rate(0) - (rate(1) + rate(2)) / 2

# Each cell of the triangle has a run of terms. A term has a shape, and knows its task, row and column.
def forms_terms() -> Nat: ...
def forms_run(s: Nat, z: Nat) -> Nat: ...
def forms_start(s: Nat, z: Nat) -> Nat: ...
def forms_shape(y: Nat) -> Nat: ...
def forms_owner(y: Nat, which: Nat) -> Nat: ...
def forms_monomials() -> Nat: ...

def forms_term(s: Nat, i: Nat, j: Nat, k: Nat) -> Nat:
    return forms_start(s, forms_cell(i, j)) + k

# The Gaussian m and the power e < 11 of a term, as 11 m + e.
def forms_code(s: Nat, y: Nat) -> Nat:
    return forms_gaussian(s, forms_shape(y), 0) * 11 + forms_power(s, forms_shape(y))

@table(forms_terms(), forms_monomials())
def forms_coeff(y: Nat, ab: Nat) -> Real:
    s = forms_owner(y, 0)
    return forms_folded(s, forms_owner(y, 1), forms_owner(y, 2), forms_code(s, y) // 11, forms_code(s, y) % 11,
                        ab // forms_degree(s, 1), ab % forms_degree(s, 1)
                        ) if ab // forms_degree(s, 1) < forms_degree(s, 0) else 0

@table(forms_terms())
def forms_norm(y: Nat) -> Real:
    s = forms_owner(y, 0)
    return sum(abs(forms_coeff(y, a * forms_degree(s, 1) + b))
               for a in range(forms_degree(s, 0)) for b in range(forms_degree(s, 1)))

# The certificate is a tree. Level 0 has the tasks, and level 1 their pieces in r, on which the matrix is nearly
# a polynomial. Levels 2, 3 and 4 replace r, t1 and t2 in turn by de Boor's control points, each with one knot.
def forms_nodes(level: Nat) -> Nat: ...
def forms_offset(level: Nat) -> Nat: ...
def forms_parents(v: Nat) -> Nat: ...
def forms_broods(v: Nat, which: Nat) -> Nat: ...
def forms_knots(v: Nat) -> Nat: ...
def forms_order() -> Nat: ...

def forms_parent(level: Nat, v: Nat) -> Nat:
    return forms_parents(forms_offset(level) + v)

def forms_first(level: Nat, v: Nat) -> Nat:
    return forms_broods(forms_offset(level) + v, 0)

def forms_children(level: Nat, v: Nat) -> Nat:
    return forms_broods(forms_offset(level) + v, 1)

def forms_knot(level: Nat, v: Nat, k: Nat) -> Real:
    return forms_knots(forms_offset(level + 1) + forms_first(level, v) + k) / 32768

def forms_piece(level: Nat, v: Nat) -> Nat:
    return v if level <= 1 else forms_piece(level - 1, forms_parent(level, v))

def forms_task(level: Nat, v: Nat) -> Nat:
    return forms_parent(1, forms_piece(level, v))

# The number of coefficients in the variable that a node's children remove.
def forms_length(level: Nat, v: Nat) -> Nat:
    return forms_order() + 1 if level == 1 else forms_degree(forms_task(level, v), level - 2)

# On piece v, r = radius + step u with 0 <= u <= 1. A task's last piece reaches to infinity instead.
def forms_radius(v: Nat) -> Real: ...

def forms_step(v: Nat) -> Real:
    return forms_radius(v + 1) - forms_radius(v)

def forms_last(s: Nat) -> Nat:
    return forms_first(0, s) + (forms_children(0, s) - 1)

@table(forms_nodes(0), forms_shapes())
def forms_root(s: Nat, w: Nat) -> Real:
    return sqrt(forms_excess(s, w))

# The Taylor series in u of a shape's Gaussian, of its power, and of their product.
@table(forms_nodes(1), forms_shapes(), forms_order() + 2)
def forms_gauss(v: Nat, w: Nat, k: Nat) -> Real:
    c = forms_root(forms_parent(1, v), w) * forms_radius(v)
    h = forms_root(forms_parent(1, v), w) * forms_step(v)
    return exp(-c ** 2) if k == 0 else -2 * h / k * (
        c * forms_gauss(v, w, k - 1) + (0 if k == 1 else h * forms_gauss(v, w, k - 2)))

@table(forms_nodes(1), 11, 11)
def forms_binomial(v: Nat, e: Nat, l: Nat) -> Real:
    return forms_step(v) ** l * forms_radius(v) ** (e - l) * choose(e, l)

def forms_product(v: Nat, w: Nat, k: Nat) -> Real:
    e = forms_power(forms_parent(1, v), w)
    return sum(forms_binomial(v, e, l) * forms_gauss(v, w, k - l) if l <= k and k < l + (forms_order() + 1) else 0
               for l in range(e + 1))

# On piece v, shape w is within forms_remainder of the polynomial forms_series.
@table(forms_nodes(1), forms_shapes(), forms_order() + 1)
def forms_series(v: Nat, w: Nat, k: Nat) -> Real:
    s = forms_parent(1, v)
    return (1 if k == 0 and forms_excess(s, w) == 0 else 0) if v == forms_last(s) else forms_product(v, w, k)

@table(forms_nodes(1), forms_shapes())
def forms_remainder(v: Nat, w: Nat) -> Real:
    s = forms_parent(1, v)
    e = forms_power(s, w)
    far = 0 if forms_excess(s, w) == 0 else forms_radius(v) ** e * exp(-forms_excess(s, w) * forms_radius(v) ** 2)
    residual = ((real(forms_order()) + 1) * abs(forms_gauss(v, w, forms_order() + 1))
                + 2 * (forms_root(s, w) * forms_step(v)) ** 2 * abs(forms_gauss(v, w, forms_order())))
    return far if v == forms_last(s) else (sum(abs(forms_binomial(v, e, l)) for l in range(e + 1)) * residual
                                           + sum(abs(forms_product(v, w, forms_order() + 1 + k)) for k in range(e + 1)))

# The errors of the entries are paid for on the diagonal, according to the scales of the rows.
def forms_scale(v: Nat, i: Nat) -> Real: ...

def forms_error(v: Nat, i: Nat, j: Nat) -> Real:
    s = forms_parent(1, v)
    return sum(forms_norm(forms_term(s, i, j, k)) * forms_remainder(v, forms_shape(forms_term(s, i, j, k)))
               for k in range(forms_run(s, forms_cell(i, j))))

@table(forms_nodes(1), forms_cells())
def forms_slack(v: Nat, i: Nat) -> Real:
    rows = forms_rows(forms_parent(1, v))
    return sum(forms_error(v, max(i, j), min(i, j)) * (forms_scale(v, i) / forms_scale(v, j))
               for j in range(rows)) if i < rows else 0

# A control point replaces the power a by the mean product of a of the knots that lead up to its own.
def forms_window(level: Nat, v: Nat, l: Nat) -> Real:
    parent = forms_parent(level + 1, v)
    return forms_knot(level, parent, v - forms_first(level, parent) - l)

@table(forms_nodes(2), forms_order() + 1, forms_order() + 1)
def forms_symmetric_r(v: Nat, l: Nat, a: Nat) -> Real:
    return 1 if a == 0 else 0 if l < a else (
        forms_symmetric_r(v, l - 1, a) + forms_window(1, v, l - 1) * forms_symmetric_r(v, l - 1, a - 1))

def forms_symmetric(level: Nat, v: Nat, l: Nat, a: Nat) -> Real:
    return 1 if a == 0 else 0 if l < a else (forms_symmetric(level, v, l - 1, a)
        + forms_window(level, v, l - 1) * forms_symmetric(level, v, l - 1, a - 1))

def forms_weight(level: Nat, v: Nat, a: Nat) -> Real:
    l = forms_length(level, forms_parent(level + 1, v)) - 1
    return (forms_symmetric_r(v, l, a) if level == 1 else forms_symmetric(level, v, l, a)) / choose(l, a)

def forms_longest(side: Nat) -> Nat: ...

@table(forms_nodes(2), forms_order() + 1)
def forms_weight_r(v: Nat, k: Nat) -> Real:
    return forms_weight(1, v, k)

@table(forms_nodes(3), forms_longest(0))
def forms_weight_t1(v: Nat, a: Nat) -> Real:
    return forms_weight(2, v, a)

@table(forms_nodes(4), forms_longest(1))
def forms_weight_t2(v: Nat, b: Nat) -> Real:
    return forms_weight(3, v, b)

# The shapes and the matrix at a control point in r, and then the matrix at those in t1 and t2.
@table(forms_nodes(2), forms_shapes())
def forms_radial(v: Nat, w: Nat) -> Real:
    return sum(forms_series(forms_parent(2, v), w, k) * forms_weight_r(v, k) for k in range(forms_order() + 1))

@table(forms_nodes(2), forms_cells(), forms_monomials())
def forms_plane(v: Nat, z: Nat, ab: Nat) -> Real:
    s = forms_task(2, v)
    y = forms_start(s, z)
    return sum(forms_coeff(y + k, ab) * forms_radial(v, forms_shape(y + k)) for k in range(forms_run(s, z)))

@table(forms_nodes(3), forms_cells(), forms_longest(1))
def forms_line(v: Nat, z: Nat, b: Nat) -> Real:
    s = forms_task(3, v)
    return sum(forms_plane(forms_parent(3, v), z, a * forms_degree(s, 1) + b) * forms_weight_t1(v, a)
               for a in range(forms_degree(s, 0))) if b < forms_degree(s, 1) else 0

def forms_leaf(v: Nat, z: Nat) -> Real:
    parent = forms_parent(4, v)
    return sum(forms_line(parent, z, b) * forms_weight_t2(v, b) for b in range(forms_length(3, parent)))

assert 2 <= form_dim and forms_nodes(0) == form_count * forms_sectors
# The rows list each multipole of the sector once.
assert all(all(forms_row(s, i) < form_size(forms_form(s)) for i in range(forms_rows(s)))
           and all(form_rank(forms_form(s), j) <= 2 and (
               sum(1 if forms_row(s, i) == j else 0 for i in range(forms_rows(s))) == 1
               or form_rank(forms_form(s), j) < s % forms_sectors) for j in range(form_size(forms_form(s))))
           for s in range(forms_nodes(0)))
# The terms belong where they are listed, and every coefficient that is not zero is listed once.
assert all(forms_owner(forms_term(s, i, j, k), 0) == s and forms_owner(forms_term(s, i, j, k), 1) == i
           and forms_owner(forms_term(s, i, j, k), 2) == j and forms_shape(forms_term(s, i, j, k)) < forms_shapes()
           and forms_gaussian(s, forms_shape(forms_term(s, i, j, k)), 1) == forms_guard(s, i)
           and forms_gaussian(s, forms_shape(forms_term(s, i, j, k)), 2) == forms_guard(s, j)
           and forms_code(s, forms_term(s, i, j, k)) < form_rates(forms_form(s)) * 11
           for s in range(forms_nodes(0)) for i in range(forms_rows(s)) for j in range(i + 1)
           for k in range(forms_run(s, forms_cell(i, j))))
assert all(sum(1 if forms_code(s, forms_term(s, i, j, k)) == c else 0 for k in range(forms_run(s, forms_cell(i, j)))) == 1
           or all(forms_folded(s, i, j, c // 11, c % 11, a, b) == 0
                  for a in range(forms_degree(s, 0)) for b in range(forms_degree(s, 1)))
           for s in range(forms_nodes(0)) for i in range(forms_rows(s)) for j in range(i + 1)
           for c in range(form_rates(forms_form(s)) * 11))
# The pieces start at zero, and no shape increases on the last one.
assert all(forms_radius(forms_first(0, s)) == 0 and 0 < forms_radius(forms_last(s)) and all(
    forms_power(s, w) < 11 and forms_power(s, w) <= 2 * forms_excess(s, w) * forms_radius(forms_last(s)) ** 2
    for w in range(forms_shapes())) for s in range(forms_nodes(0)))
assert all(0 <= forms_radius(v) and all(0 < forms_scale(v, i) for i in range(forms_rows(forms_parent(1, v))))
           for v in range(forms_nodes(1)))
# The tree is consistent, and the knots of a node's children rise from 0 to 1.
assert all(0 < forms_children(level, v) and all(
    forms_first(level, v) + k < forms_nodes(level + 1) and forms_parent(level + 1, forms_first(level, v) + k) == v
    for k in range(forms_children(level, v))) for level in range(4) for v in range(forms_nodes(level)))
assert all(forms_length(level + 1, v) <= 1 or forms_knot(level + 1, v, 0) == 0
           and forms_knot(level + 1, v, forms_children(level + 1, v) + 1 - forms_length(level + 1, v)) == 1
           and all(forms_knot(level + 1, v, k) <= forms_knot(level + 1, v, k + 1)
                   for k in range(forms_children(level + 1, v) - 1))
           for level in range(3) for v in range(forms_nodes(level + 1)))
# The matrix at each leaf exceeds the errors.
assert all(psd(forms_rows(forms_task(4, v)), lambda i, j: forms_leaf(v, forms_cell(i, j)) - (
    forms_slack(forms_piece(4, v), i) if i == j else 0) if j <= i else 0) for v in range(forms_nodes(4)))


# ===== bells =====

# needs: split
# ---- Sums of polynomials times Gaussians and error functions are nonnegative on [0, infinity) ----
# Function f < bells_count is the sum over j < bells_terms and m < bells_length of
#     bells_coeff(f, j, m) x^bells_power(f, j, m) bell(bells_rate(f, j) x),
# where bell(s) is exp(-s^2) if bells_kind(f, j) is 0, and erfc(s) otherwise.
def bells_degree() -> Nat: ...
def bells_order() -> Nat: ...
def bells_pieces() -> Nat: ...
def bells_knot(f: Nat, i: Nat) -> Real: ...
def bells_decay(f: Nat) -> Real: ...

bells_size = bells_degree() + (bells_order() + 2)

def bells_step(f: Nat, i: Nat) -> Real:
    return bells_knot(f, i + 1) - bells_knot(f, i)

@table(bells_size + 1, bells_size + 1)
def bells_choose(m: Nat, l: Nat) -> Real:
    return choose(m, l)

# On piece i, x = knot + step u with 0 <= u <= 1. This is the Taylor series in u of Gaussian j.
@table(bells_count, bells_pieces(), bells_terms, bells_order() + 3)
def bells_gauss(f: Nat, i: Nat, j: Nat, k: Nat) -> Real:
    c = bells_rate(f, j) * bells_knot(f, i)
    h = bells_rate(f, j) * bells_step(f, i)
    return exp(-c ** 2) if k == 0 else -2 * h / k * (
        c * bells_gauss(f, i, j, k - 1) + (0 if k == 1 else h * bells_gauss(f, i, j, k - 2)))

# The Taylor series of bell j, and the error of its first bells_order() + 2 terms.
def bells_series(f: Nat, i: Nat, j: Nat, k: Nat) -> Real:
    return bells_gauss(f, i, j, k) if bells_kind(f, j) == 0 else (
        1 - erf(bells_rate(f, j) * bells_knot(f, i)) if k == 0 else
        -2 / sqrt(pi) * (bells_rate(f, j) * bells_step(f, i)) * bells_gauss(f, i, j, k - 1) / k)

def bells_remainder(f: Nat, i: Nat, j: Nat) -> Real:
    h = bells_rate(f, j) * bells_step(f, i)
    def residual(k: Nat) -> Real:
        return (real(k) + 1) * abs(bells_gauss(f, i, j, k + 1)) + 2 * h ** 2 * abs(bells_gauss(f, i, j, k))
    return residual(bells_order() + 1) if bells_kind(f, j) == 0 else (
        abs(-2 / sqrt(pi) * h) * residual(bells_order()))

# The polynomial of term j, in powers of u.
@table(bells_count, bells_pieces(), bells_terms, bells_degree())
def bells_shifted(f: Nat, i: Nat, j: Nat, l: Nat) -> Real:
    return bells_step(f, i) ** l * sum(
        bells_coeff(f, j, m) * bells_choose(bells_power(f, j, m), l)
        * bells_knot(f, i) ** (bells_power(f, j, m) - l) for m in range(bells_length))

# On piece i, the function is within bells_error of the polynomial in u with these coefficients.
@table(bells_count, bells_pieces(), bells_size)
def bells_taylor(f: Nat, i: Nat, k: Nat) -> Real:
    return sum(
        bells_shifted(f, i, j, l) * bells_series(f, i, j, k - l) if l <= k and k < l + (bells_order() + 2) else 0
        for j in range(bells_terms) for l in range(bells_degree()))

@table(bells_count, bells_pieces())
def bells_error(f: Nat, i: Nat) -> Real:
    return sum(sum(abs(bells_shifted(f, i, j, l)) for l in range(bells_degree())) * bells_remainder(f, i, j)
               for j in range(bells_terms))

def bells_end(f: Nat) -> Real:
    return bells_knot(f, bells_pieces())

assert all(0 <= bells_rate(f, j) and all(bells_power(f, j, m) < bells_degree() for m in range(bells_length))
           for f in range(bells_count) for j in range(bells_terms))
assert all(bells_knot(f, 0) == 0 and 0 < bells_end(f) and all(0 <= bells_knot(f, i) for i in range(bells_pieces()))
           for f in range(bells_count))
# On each piece, the Bernstein coefficients exceed the error.
assert all(bells_error(f, i) * bells_choose(bells_size, l)
           <= sum(bells_taylor(f, i, k) * bells_choose(bells_size - k, l) for k in range(bells_size))
           for f in range(bells_count) for i in range(bells_pieces()) for l in range(bells_size + 1))
# Beyond the last knot, each negative term decays faster than exp(-decay x^2),
assert all(bells_kind(f, j) == 0
           and bells_power(f, j, m) <= 2 * (bells_rate(f, j) ** 2 - bells_decay(f)) * bells_end(f) ** 2
           or 0 <= bells_coeff(f, j, m)
           for f in range(bells_count) for j in range(bells_terms) for m in range(bells_length))
# and at that knot the terms that decay more slowly already outweigh them.
assert all(0 <= sum(
    (bells_coeff(f, j, m) if bells_kind(f, j) == 0 and bells_rate(f, j) ** 2 < bells_decay(f)
     else min(bells_coeff(f, j, m), 0))
    * bells_end(f) ** bells_power(f, j, m) * exp(-(bells_rate(f, j) * bells_end(f)) ** 2)
    for j in range(bells_terms) for m in range(bells_length)) for f in range(bells_count))


# ===== lattice =====

# ---- The lattice of a trial crystal, in two or three dimensions ----
# Coordinate l of edge k is exact: a scale, times a float, times the root of an integer.
def lattice_dim() -> Nat: ...
def lattice_scale() -> Real: ...
def lattice_entry(k: Nat, l: Nat) -> Real: ...
def lattice_radicand(k: Nat, l: Nat) -> Nat: ...

assert lattice_dim() == 2 or lattice_dim() == 3

@table(lattice_dim(), lattice_dim())
def lattice_edge(k: Nat, l: Nat) -> Real:
    return lattice_scale() * (lattice_entry(k, l) * sqrt(lattice_radicand(k, l)))

def lattice_minor(k: Nat, l: Nat) -> Real:
    return lattice_edge(k, 0) * lattice_edge(l, 1) - lattice_edge(k, 1) * lattice_edge(l, 0)

lattice_volume = abs(lattice_minor(0, 1) if lattice_dim() == 2 else (
    lattice_minor(0, 1) * lattice_edge(2, 2) + lattice_minor(1, 2) * lattice_edge(0, 2)
    + lattice_minor(2, 0) * lattice_edge(1, 2)))
assert 0 < lattice_volume

# A site with a coordinate n is at least |n| times this far from the origin.
def lattice_spacing() -> Real: ...

assert 0 < lattice_spacing()
assert all(psd(lattice_dim(), lambda k, l: sum(
    lattice_edge(k, c) * lattice_edge(l, c) for c in range(lattice_dim()))
    - (lattice_spacing() ** 2 if k == j and l == j else 0)) for j in range(lattice_dim()))

# The sites with coordinates from -m to m are numbered in base 2m + 1.
def box_count(m: Nat) -> Nat:
    return (2 * m + 1) ** lattice_dim()

def box_digit(m: Nat, n: Nat, k: Nat) -> Nat:
    return n // (2 * m + 1) ** k % (2 * m + 1)

def box_position(m: Nat, n: Nat, l: Nat) -> Real:
    return sum((real(box_digit(m, n, k)) - m) * lattice_edge(k, l) for k in range(lattice_dim()))

def box_distance(m: Nat, n: Nat) -> Real:
    return sqrt(sum(box_position(m, n, l) ** 2 for l in range(lattice_dim())))

# Nearby sites go by their numbers in one such box, which holds every site closer than site_reach.
# There the site i + j - k has the number of i, plus that of j, minus that of k.
def site_box() -> Nat: ...

site_count = box_count(site_box())
site_origin = site_count // 2
site_reach = (site_box() + 1) * lattice_spacing()

@table(site_count, lattice_dim())
def site_position(n: Nat, l: Nat) -> Real:
    return box_position(site_box(), n, l)

@table(site_count)
def site_distance(n: Nat) -> Real:
    return box_distance(site_box(), n)

# The spin flips along edge k if lattice_flip(k) is odd.
def lattice_flip(k: Nat) -> Nat: ...

# An electron is kept only within this distance of its site.
def site_leash() -> Real: ...

assert 0 < site_leash() and 2 * site_leash() < site_reach

# 1 if an exchange could take an electron from the origin to site n.
@table(site_count)
def site_is_step(n: Nat) -> Nat:
    flips = sum(lattice_flip(k) * (box_digit(site_box(), n, k) + site_box()) for k in range(lattice_dim()))
    return 1 if n != site_origin and flips % 2 == 0 and site_distance(n) <= 2 * site_leash() else 0


# ===== cavity =====

# needs: lattice
# ---- The potential of the background and of all sites beyond cavity_radius ----
# At w, within two leashes of the origin, it is at most cavity_constant + cavity_quadratic w^2 + cavity_quartic w^4.
def cavity_radius() -> Real: ...
def cavity_quadratic() -> Real: ...
def cavity_mixed() -> Real: ...  # The part of cavity_quartic that bounds the terms in (R.w)^2 w^2.

# Ewald's parameter, the box of his sum, and a bound on the lattice's edges.
def cavity_beta() -> Real: ...
def cavity_box() -> Nat: ...
def cavity_edge() -> Real: ...

cavity_inner = 2 * site_leash()
cavity_cutoff = (cavity_box() + 1) * lattice_spacing() - cavity_inner

assert cavity_inner <= cavity_radius() and cavity_radius() < site_reach and cavity_radius() < cavity_cutoff
assert 0 < cavity_edge() and 0 < cavity_beta() and cavity_beta() * cavity_edge() <= pi
assert all(sqrt(sum(lattice_edge(k, l) ** 2 for l in range(lattice_dim()))) <= cavity_edge()
           for k in range(lattice_dim()))

def cavity_moment(j: Nat, r: Real) -> Real:
    return 2 / sqrt(pi) * cavity_beta() ** (2 * j + 1) * boys(j, (cavity_beta() * r) ** 2)

# For the site R with number n, the coefficients of 1, w^2, (R.w)^2, w^4 and (R.w)^2 w^2.
@table(box_count(cavity_box()), 5)
def cavity_coeff(n: Nat, j: Nat) -> Real:
    r = box_distance(cavity_box(), n)
    return ((0 if r <= cavity_radius() else 1 / r) - cavity_moment(0, r) if j == 0
        else cavity_moment(1, r) - (0 if r <= cavity_radius() else 1 / (2 * r ** 3)) if j == 1
        else (0 if r <= cavity_radius() else 3 / (2 * r ** 5)) - 2 * cavity_moment(2, r) if j == 2
        else (0 if r <= cavity_radius() else 1 / (r ** 3 * (r ** 2 - cavity_inner ** 2)))
        - cavity_moment(2, r) / 2 + cavity_inner ** 2 / 4 * cavity_moment(3, r) if j == 3
        else 2 * cavity_moment(3, r))

def cavity_sum(j: Nat) -> Real:
    return sum(cavity_coeff(n, j) for n in range(box_count(cavity_box())))

def cavity_form(j: Nat, k: Nat, l: Nat) -> Real:
    return sum(cavity_coeff(n, j) * (box_position(cavity_box(), n, k) * box_position(cavity_box(), n, l))
               for n in range(box_count(cavity_box())))

# Bounds on the reciprocal lattice's terms and on the sites outside the box, and the background's term.
cavity_width = pi / (cavity_beta() * cavity_edge())
cavity_aliasing = ((5 * cavity_edge() / sqrt(pi)) ** lattice_dim() * factorial(lattice_dim())
                   * exp(cavity_width - cavity_width ** 2))
cavity_rest = (2 / sqrt(pi) * (cavity_beta() * cavity_aliasing)
               + 4 / cavity_cutoff * exp(-(7 / 8 * (cavity_beta() * cavity_cutoff) ** 2))
               * ((sqrt(pi) / (cavity_beta() / 4)) ** lattice_dim() + cavity_aliasing)
               - 2 / (lattice_dim() - 1) * (sqrt(pi) / cavity_beta()) ** (lattice_dim() - 1))

cavity_constant = cavity_sum(0) + cavity_rest / lattice_volume
cavity_quartic = cavity_sum(3) + cavity_mixed()

assert 0 <= cavity_quadratic() and 0 <= cavity_quartic
assert psd(lattice_dim(), lambda k, l: (cavity_quadratic() - cavity_sum(1) if k == l else 0) - cavity_form(2, k, l))
assert psd(lattice_dim(), lambda k, l: (cavity_mixed() if k == l else 0) - cavity_form(4, k, l))


# ===== cycles =====

# needs: cavity
# ---- A finite set of paths, of which every cyclic exchange contains one ----
# No test sees further than this.
def cycle_window() -> Real: ...

assert 2 * site_leash() <= cycle_window() and 2 * cycle_window() < site_reach

# The paths form a tree. Its leaves come first, and are the paths to be tested. Its root comes last.
def path_leaves() -> Nat: ...
def path_root() -> Nat: ...
def path_length(t: Nat) -> Nat: ...
def path_site(t: Nat, k: Nat) -> Nat: ...
def path_anchor(t: Nat) -> Nat: ...

assert all(path_site(t, k) < site_count and site_distance(path_site(t, k)) <= cycle_window()
           for t in range(path_leaves()) for k in range(path_length(t) + 1))
assert all(path_anchor(t) <= path_length(t) and path_site(t, path_anchor(t)) == site_origin
           for t in range(path_leaves()))
assert path_length(path_root()) == 0

def path_step(t: Nat, k: Nat) -> Nat:
    return path_site(t, k + 1) + site_origin - path_site(t, k)

# 1 if path t could go on with step n. We may take a cycle to begin with its longest step, in a direction
# of our choice, and then to turn. It never goes straight back, because pairs are tested separately.
def path_allows(t: Nat, n: Nat) -> Nat:
    return 0 if site_is_step(n) == 0 else (1 if n < site_origin else 0) if path_length(t) == 0 else (
        1 if site_distance(n) <= 1.000001 * site_distance(path_step(t, 0))
        and (path_length(t) != 1 or n != path_step(t, 0))
        and n + path_step(t, path_length(t) - 1) != 2 * site_origin else 0)

# Each such step leads to a child, which is found through the letter that stands for the step.
def path_letter(n: Nat) -> Nat: ...
def path_children(i: Nat, letter: Nat) -> Nat: ...

def path_child(t: Nat, n: Nat) -> Nat:
    return path_children(t - path_leaves(), path_letter(n))

assert all(t < path_leaves() or all(path_allows(t, n) == 0 or (
    path_child(t, n) < t and path_length(path_child(t, n)) == path_length(t) + 1
    and path_step(path_child(t, n), path_length(t)) == n
    and all(path_step(path_child(t, n), k) == path_step(t, k) for k in range(path_length(t))))
    for n in range(site_count)) for t in range(path_root() + 1))

# The test of path t compares the sum of step times displacement with this threshold.
def path_threshold(t: Nat) -> Real:
    return sum(site_distance(path_step(t, k)) ** 2 / 2 for k in range(path_length(t)))

# The squared gradient of that sum, for the displacements at the start (side 0) or end (side 1) of each step.
def path_gradient(t: Nat, side: Nat) -> Real:
    return sum(sum(site_position(path_step(t, k), c) * site_position(path_step(t, l), c)
                   for c in range(lattice_dim())) if path_site(t, k + side) == path_site(t, l + side) else 0
               for k in range(path_length(t)) for l in range(path_length(t)))


# ===== gauss =====

# needs: cycles
# ---- The energy of a correlated Gaussian crystal ----
# The displacement of site i is gauss_noise xi(i) + sum over r of kernel(0, r) zeta(i + r), where xi and zeta are
# standard normal vectors. kernel(1, r) is an approximate inverse, which bounds the kinetic energy.
def gauss_noise() -> Real: ...
def gauss_range() -> Real: ...
def gauss_kernel(b: Nat, n: Nat, k: Nat, c: Nat) -> Real: ...

assert 0 < gauss_noise() and 0 <= gauss_range() and 3 * gauss_range() < site_reach
assert 2 * gauss_range() + 2 * cycle_window() <= cavity_radius()

def gauss_tap(b: Nat, n: Nat, k: Nat, c: Nat) -> Real:
    return gauss_kernel(b, n, k, c) if site_distance(n) <= gauss_range() else 0

@table(site_count, 2, lattice_dim(), lattice_dim())
def gauss_overlap(n: Nat, b: Nat, k: Nat, l: Nat) -> Real:
    return sum(sum(gauss_tap(0, r, k, c) * gauss_tap(b, r + n - site_origin, l, c) for c in range(lattice_dim()))
               if site_distance(r) <= gauss_range() else 0
               for r in range(site_count)) if site_distance(n) <= 2 * gauss_range() else 0

def gauss_unit(n: Nat, k: Nat, l: Nat) -> Real:
    return real(1) if n == site_origin and k == l else 0

gauss_kinetic = sum(sum(
    gauss_tap(1, n, l, k) ** 2 + ((gauss_unit(n, k, l) - gauss_overlap(n, 1, k, l)) / gauss_noise()) ** 2
    for l in range(lattice_dim()) for k in range(lattice_dim())) if site_distance(n) <= 2 * gauss_range() else 0
    for n in range(site_count)) / 8

# The covariance between the displacements of site n and of the origin, and that of their difference.
def gauss_cov(n: Nat, k: Nat, l: Nat) -> Real:
    return gauss_noise() ** 2 * gauss_unit(n, k, l) + gauss_overlap(n, 0, k, l)

def gauss_bond(n: Nat, k: Nat, l: Nat) -> Real:
    return 2 * gauss_cov(site_origin, k, l) - gauss_cov(n, k, l) - gauss_cov(n, l, k)

def gauss_density(v: Real, x: Real) -> Real:
    return exp(-(x ** 2 / (2 * v))) / sqrt(2 * pi * v)

# -- Repulsion. 1/r is bounded by a sum of Gaussians with these inverse widths, and a narrow spike. --
def gauss_panels() -> Nat: ...
def gauss_node(j: Nat) -> Real: ...

assert gauss_node(0) == 0 and 0 < gauss_node(gauss_panels())
assert all(0 <= gauss_node(j) and gauss_node(j) < gauss_node(j + 1) for j in range(gauss_panels()))

@table(gauss_panels(), 2)
def gauss_weight(j: Nat, end: Nat) -> Real:
    return (gauss_node(j + 1) - gauss_node(j)) / (3 * (gauss_node(j + 1) + gauss_node(j))) * (
        2 * gauss_node(j + 1) + gauss_node(j) if end == 0 else gauss_node(j + 1) + 2 * gauss_node(j))

gauss_spike = gauss_density(gauss_noise() ** 2, 0) ** lattice_dim() * (
    2 / (lattice_dim() - 1) * (sqrt(pi) / gauss_node(gauss_panels())) ** (lattice_dim() - 1))

# For a bond with the mean R and the covariance S: the power S^p, its trace, and R S^p R.
def gauss_power(p: Nat, n: Nat, k: Nat, l: Nat) -> Real:
    return (1 if k == l else 0) if p == 0 else sum(
        gauss_power(p - 1, n, k, c) * gauss_bond(n, c, l) for c in range(lattice_dim()))

def gauss_trace(p: Nat, n: Nat) -> Real:
    return sum(gauss_power(p, n, k, k) for k in range(lattice_dim()))

def gauss_along(p: Nat, n: Nat) -> Real:
    return sum(site_position(n, k) * sum(gauss_power(p, n, k, l) * site_position(n, l) for l in range(lattice_dim()))
               for k in range(lattice_dim()))

# det(1 + xS) and R adj(1 + xS) R are polynomials in x, whose coefficients follow from Newton's identities.
def gauss_repulsion(n: Nat) -> Real:
    e1 = gauss_trace(1, n)
    e2 = (e1 ** 2 - gauss_trace(2, n)) / 2
    e3 = (e2 * e1 - e1 * gauss_trace(2, n) + gauss_trace(3, n)) / 3
    q0 = gauss_along(0, n)
    q1 = e1 * q0 - gauss_along(1, n)
    q2 = e2 * q0 - e1 * gauss_along(1, n) + gauss_along(2, n)
    @table(gauss_panels() + 1)
    def mean(j: Nat) -> Real:
        t2 = gauss_node(j) ** 2
        x = 2 * t2
        det = 1 + x * (e1 + x * (e2 + x * e3))
        return exp(-(t2 * ((q0 + x * (q1 + x * q2)) / det))) / sqrt(det)
    return 2 / sqrt(pi) * sum(gauss_weight(j, 0) * mean(j) + gauss_weight(j, 1) * mean(j + 1)
                              for j in range(gauss_panels())) + gauss_spike

gauss_near = sum((0 if n == site_origin else gauss_repulsion(n)) if site_distance(n) <= cavity_radius() else 0
                 for n in range(site_count))

# The covariance of the difference of two independent displacements.
def gauss_apart(k: Nat, l: Nat) -> Real:
    return 2 * gauss_cov(site_origin, k, l)

gauss_far = (cavity_quadratic() * sum(gauss_apart(k, k) for k in range(lattice_dim()))
             + cavity_quartic * sum(gauss_apart(k, k) * gauss_apart(l, l) + 2 * gauss_apart(k, l) ** 2
                                    for k in range(lattice_dim()) for l in range(lattice_dim())))

# -- Tests. A price is a mean recoil (kind 0) or a probability of discarding the electron (kind 1). --
# The price of asking whether a variable with the variance v and the squared gradient g is below s.
# Pairs have their own steepness, number 1.
def gauss_steep(i: Nat) -> Real: ...

assert all(0 < gauss_steep(i) for i in range(2))

def gauss_ask(kind: Nat, i: Nat, g: Real, v: Real, s: Real) -> Real:
    excess = gauss_steep(i) / sqrt(v)
    return g * (gauss_density(v, s) * (5 / 16 * (s / v + excess) ** 2 / excess)) if kind == 0 else (
        gauss_density(v, s) * (exp(s / v / (s / v + excess)) * (1 / excess + 1 / (s / v))))

assert all(0 < gauss_cov(site_origin, k, k) for k in range(lattice_dim()))

def gauss_leash_price(kind: Nat) -> Real:
    return sum(2 * gauss_ask(kind, 0, 1, gauss_cov(site_origin, k, k), site_leash() / sqrt(lattice_dim()))
               for k in range(lattice_dim()))

# A pair is first measured along its bond, and then in a direction that is made independent of that.
def gauss_sideways(n: Nat, k: Nat) -> Real: ...

def gauss_across(n: Nat, c: Nat) -> Real:
    return gauss_sideways(n, c) - sum(
        site_position(n, k) * sum(gauss_bond(n, k, l) * gauss_sideways(n, l) for l in range(lattice_dim()))
        for k in range(lattice_dim())) / gauss_along(1, n) * site_position(n, c)

def gauss_across_variance(n: Nat) -> Real:
    return sum(gauss_across(n, k) * sum(gauss_bond(n, k, l) * gauss_across(n, l) for l in range(lattice_dim()))
               for k in range(lattice_dim()))

assert all(site_is_step(n) == 0 or (0 < gauss_along(1, n) and 0 < gauss_across_variance(n))
           for n in range(site_origin))

def gauss_pair_price(kind: Nat, n: Nat) -> Real:
    s = site_distance(n) ** 2
    close = gauss_ask(1, 1, 0, gauss_along(1, n), s) * (gauss_density(gauss_across_variance(n), 0) * 2)
    return gauss_ask(0, 1, 2 * s, gauss_along(1, n), s) + 5 / 8 * sum(
        gauss_across(n, k) ** 2 for k in range(lattice_dim())) * close if kind == 0 else 5 / 2 * close

@table(path_leaves(), 2)
def gauss_path_variance(t: Nat, side: Nat) -> Real:
    return sum(site_position(path_step(t, i), k) * (
        gauss_cov(path_site(t, i + side) + site_origin - path_site(t, j + side), k, l)
        * site_position(path_step(t, j), l))
        for i in range(path_length(t)) for j in range(path_length(t))
        for k in range(lattice_dim()) for l in range(lattice_dim()))

assert all(0 < gauss_path_variance(t, side) and 0 < path_threshold(t)
           for t in range(path_leaves()) for side in range(2))

@table(2)
def gauss_price(kind: Nat) -> Real:
    return gauss_leash_price(kind) + sum(
        0 if site_is_step(n) == 0 else gauss_pair_price(kind, n) for n in range(site_origin)) + sum(
        gauss_ask(kind, 0, path_gradient(t, side), gauss_path_variance(t, side), path_threshold(t))
        for t in range(path_leaves()) for side in range(2))

# The upper bound at a given volume per electron, which holds if gauss_spare is positive there.
def gauss_spare(volume: Real) -> Real:
    return 1 - gauss_price(1) - lattice_volume / volume

def gauss_bound(volume: Real) -> Real:
    q = lattice_volume / volume
    return (gauss_kinetic + gauss_price(0) + (gauss_near + q ** 2 * cavity_constant + gauss_far) / 2) / q


# ===== Our system =====

def cell_det(a: Real, b: Real, c: Real, d: Real) -> Real:
    return a * d - b * c

cell_volume = abs(cell_det(76.18, 0, 38.09, 38.09 * sqrt(3)))

assert 0 < cell_volume
assert split_dim() == 2
assert -0.024912762 < marks_mu() + split_bound(cell_volume)
assert lattice_dim() == 2
assert 0 < gauss_spare(cell_volume)
assert gauss_bound(cell_volume) < -0.024295727
```

The certificate's arrays, by value or by size: split_dim = 2; split_alpha = 0.018751236680177686; split_terms = 30; split_length = 28; split_width: 30; split_limb: 30 × 28 × 2; split_floor_terms = 27; split_floor_rate: 27; split_floor_coeff: 27; bells_degree = 57; bells_order = 24; bells_pieces = 46; bells_decay = [4.743779440889137e-07, 2.2219313341452396]; bells_knot: 2 × 47; marks_mu = -0.011494706626765081; marks_potential: 2 × 27; marks_last = 5; marks_degree = 4; marks_features = 12; marks_feature_mark = [0, 0, 0, 1, 1, 1, 2, 2, 3, 4, 4, 5]; marks_feature_power = [0, 1, 2, 0, 1, 2, 0, 1, 0, 0, 1, 0]; marks_rules = [40, 24, 141, 30]; marks_index: 4 × 141 × 2; marks_power: 4 × 141 × 2; marks_level: 4 × 141; marks_coeff: 4 × 141 × 27; forms_nodes = [8, 202, 10761, 63789, 442623]; forms_offset = [0, 8, 210, 10971, 74760, 517383]; forms_parents: 517383; forms_knots: 517383; forms_broods: 74760 × 2; forms_order = 18; forms_rows = [11, 8, 12, 8, 6, 4, 1, 0]; forms_row: 8 × 12; forms_guard: 8 × 12; forms_cells = 78; forms_terms = 10252; forms_shapes = 3272; forms_gaussian: 8 × 3272 × 3; forms_power: 8 × 3272; forms_run: 8 × 78; forms_start: 8 × 78; forms_shape: 10252; forms_owner: 10252 × 3; forms_monomials = 17; forms_longest = [17, 4]; forms_radius: 203; forms_scale: 202 × 12; gauss_noise = 9.573543080382128; gauss_range = 850.8263426369923; gauss_kernel: 2 × 5929 × 2 × 2; gauss_panels = 10000; gauss_node: 10001; gauss_steep = [65.49813225114485, 13.860971611056996]; gauss_sideways: 2964 × 2; cycle_window = 311.9696589668972; lattice_dim = 2; lattice_scale = 38.08999847190074; lattice_entry = [[2.0, 0.0], [1.0, 1.0]]; lattice_radicand = [[1, 1], [1, 3]]; lattice_spacing = 65.97374663974036; site_box = 38; lattice_flip = [0, 1]; path_leaves = 329; path_root = 381; path_length: 382; path_site: 382 × 9; path_anchor: 382; path_letter: 5929; path_children: 53 × 32; site_leash = 155.9848294834486; cavity_radius = 2325.593166003781; cavity_quadratic = 1.33951248998864e-07; cavity_mixed = 1.7491649146006412e-14; cavity_beta = 0.000422212825942402; cavity_box = 194; cavity_edge = 76.18007312379842.

## Proof

Comments that start with `-->` or `/->` are Lean's own output: what is new in the first goal and its hypotheses before the next tactic, apart from very long entries. In them, … is a subterm that hasn't changed since that goal or hypothesis was last shown.

```lean
-- Left out here: 8 repetitive declarations (Point, Config, IsFermiState, …, EnergyAtLeast).
section Basic
open MeasureTheory
namespace Jellium
variable {d N : ℕ}

theorem EnergyAtLeast.mono {e : Fin d → Point d} {up : ℕ → ℕ} {a b : ℝ}
    (h : EnergyAtLeast e up b) (hab : a ≤ b) : EnergyAtLeast e up a :=
  Filter.Eventually.mono h fun _ hn ψ hψ => le_trans (by gcongr) (hn ψ hψ)

-- Left out here: 79 repetitive declarations (cellVolume, uniformCharge, integral_uniformCharge, …, ewaldShort_eq_erf).
end Jellium
end Basic
section Coulomb.Ewald
open MeasureTheory Real Set
open scoped RealInnerProductSpace
namespace Jellium
variable {d : ℕ} {α β b t : ℝ} {r : Point d}

/-- The spectrum of a band is the integral of those of its Gaussians. -/
theorem hasSpectrum_coulombBand (hα : 0 ≤ α) (β : ℝ) : HasSpectrum (coulombBand (Ioc α β))
    fun k : Point d => 2 / √π * ∫ t in Ioc α β, gaussianSpectrum d t ‖k‖ := …  -- left out, as it's proved elsewhere

-- Left out here: 15 repetitive declarations (isPositiveType_coulombBand, integral_ewaldShort, integrable_ewaldShort, …, exists_integral_coulombBand_ge).
end Jellium
end Coulomb.Ewald
section Coulomb.Confinement
open MeasureTheory Set Filter Metric Real
namespace Jellium
variable {d N : ℕ} {e : Fin d → Point d} {g : Point d → ℝ} {S : Set (Point d)} {ρ D : ℝ}

/-- **Confinement.** In a large container, the Coulomb energy pays any price `K` for each stray
electron, and is still bounded below by a fixed multiple of the number of electrons. -/
theorem exists_strayCount_le_coulombEnergy (hd : 2 ≤ d) (he : 0 < cellVolume e) :
    ∃ C : ℝ, ∀ D K : ℝ, ∀ᶠ n : ℕ in atTop, ∀ x : Config d (n ^ d), x.Injective →
      K * strayCount (container e n) D x - C * n ^ d ≤ coulombEnergy e n x := …  -- left out, as it's proved elsewhere

end Jellium

end Coulomb.Confinement

/-! # Part 2. The lower bound from electrostatics

Any split of `1 / r` into a kernel of positive type and an integrable rest removes the background.
If the rest is repulsive, that is already the classical bound.
-/

section Coulomb.Reduction

/-! # Reduction to a short-range problem in free space

Split `1 / r` into a kernel `f` of positive type and an integrable kernel `w`. The first contributes
at least `-f 0 / 2` per electron. For the second, the background is just a constant potential, so
what remains is a gas with the interaction `w` at a given density. A pressure `P`, acting on the
volume within `R` of the particles, is the Lagrange multiplier for that density. So a lower bound on
the enthalpy of finite clusters in free space gives a lower bound for the electron gas.

Electrons at the boundary of the container or beyond it spoil each of these steps, but an
arbitrarily small fraction of the Coulomb energy pays for them. -/

open MeasureTheory Set Filter Metric Topology

namespace Jellium

variable {d N : ℕ} {e : Fin d → Point d} {f w : Point d → ℝ} {P R μ b : ℝ}

/-! ## The enthalpy of a cluster -/

/-- The volume within `R` of the particles. -/
noncomputable def coveredVolume (R : ℝ) (x : Config d N) : ℝ := volume.real (⋃ i, ball (x i) R)

/-- The potential energy of particles with the interaction `w`, under the pressure `P`. -/
noncomputable def enthalpy (w : Point d → ℝ) (P R : ℝ) (x : Config d N) : ℝ :=
  pairEnergy w x + P * coveredVolume R x

/-- Only the balls of stray particles can reach outside `S`. -/
theorem coveredVolume_le {S : Set (Point d)} (hS : volume S ≠ ⊤) {D : ℝ} (hD : R ≤ D)
    (x : Config d N) :
    coveredVolume R x ≤ volume.real S + volume.real (ball (0 : Point d) R) * strayCount S D x := by
  have stray := sum_le_strayCount (S := S) (D := D) (φ := fun r => volume.real (ball r R \ S))
    (a := 0) (b := volume.real (ball (0 : Point d) R))
    (fun r hr => by simp [sdiff_eq_empty.2 ((ball_subset_ball hD).trans hr)])
    (fun r _ => (measureReal_mono sdiff_subset).trans
      (by rw [zero_add, Measure.addHaar_real_ball_center])) x
  --> stray : ∑ i, volume.real (ball (x i) R \ S) ≤ ↑N * 0 + volume.real (ball 0 R) * ↑(strayCount S D x)
  grw [← measureReal_iUnion_fintype_le, ← iUnion_sdiff, ← le_measureReal_sdiff hS] at stray
  --> stray : volume.real (⋃ i, ball (x i) R) - volume.real S ≤ ↑N * 0 + volume.real (ball 0 R) * ↑(strayCount S D x)
  rw [coveredVolume]
  --> ⊢ volume.real (⋃ i, ball (x i) R) ≤ volume.real S + volume.real (ball 0 R) * ↑(strayCount S D x)
  linarith

theorem locallyIntegrable_coveredVolume (R : ℝ) :
    LocallyIntegrable (coveredVolume R : Config d N → ℝ) := by
  have : MeasurableSet {p : Config d N × Point d | p.2 ∈ ⋃ i, ball (p.1 i) R} := by
    simp only [mem_iUnion, mem_ball, ofPred_exists]
    --> ⊢ MeasurableSet (⋃ i, {x | dist x.2 (x.1 i) < R})
    exact .iUnion fun i => measurableSet_lt (by fun_prop) measurable_const
  have measurable := (measurable_measure_prodMk_left (ν := volume) this).ennreal_toReal
  --> measurable : Measurable fun x => (volume (Prod.mk x ⁻¹' {p | p.2 ∈ ⋃ i, ball (p.1 i) R})).toReal
  refine (memLp_top_of_bound measurable.aestronglyMeasurable
    (∑ _ : Fin N, volume.real (ball (0 : Point d) R))
    (.of_forall fun x => ?_)).locallyIntegrable le_top
  --> x : Config d N
  --> ⊢ ‖(volume (Prod.mk x ⁻¹' {p | p.2 ∈ ⋃ i, ball (p.1 i) R})).toReal‖ ≤ ∑ x, volume.real (ball 0 R)
  rw [Real.norm_of_nonneg ENNReal.toReal_nonneg]
  --> ⊢ (volume (Prod.mk x ⁻¹' {p | p.2 ∈ ⋃ i, ball (p.1 i) R})).toReal ≤ ∑ x, volume.real (ball 0 R)
  exact (measureReal_iUnion_fintype_le fun i => ball (x i) R).trans
    (Finset.sum_le_sum fun i _ => (Measure.addHaar_real_ball_center ..).le)

theorem locallyIntegrable_enthalpy (hw : LocallyIntegrable w) (P R : ℝ) :
    LocallyIntegrable (enthalpy (N := N) w P R) :=
  (locallyIntegrable_pairEnergy hw).add ((locallyIntegrable_coveredVolume R).smul P)

/-! ## Mean energies -/

theorem kineticEnergy_nonneg (ψ : Config d N → ℝ) : 0 ≤ kineticEnergy ψ := by
  unfold kineticEnergy
  --> ⊢ 0 ≤ 1 / 2 * ∫ (x : Config d N), ∑ i, ∑ k, (fderiv ℝ ψ x) (Pi.single i (EuclideanSpace.single k 1)) ^ 2
  positivity

/-- An inequality between potential energies carries over to mean energies. -/
theorem mul_meanEnergy_add_le {U V ψ : Config d N → ℝ} {a c : ℝ} (hU : LocallyIntegrable U)
    (hV : LocallyIntegrable V) (hψ : Continuous ψ) (hc : HasCompactSupport ψ)
    (norm : ∫ x, ψ x ^ 2 = 1) (ha : a ≤ 1) (h : ∀ᵐ x, a * U x + c ≤ V x) :
    a * meanEnergy U ψ + c ≤ meanEnergy V ψ := by
  have h₁ := (integrable_potential_mul_sq hU hψ hc).const_mul a
  --> h₁ : Integrable (fun x => a * (U x * ψ x ^ 2)) volume
  have h₂ := integrable_potential_mul_sq (locallyIntegrable_const c) hψ hc
  --> h₂ : Integrable (fun x => c * ψ x ^ 2) volume
  have := integral_mono_ae (h₁.fun_add h₂) (integrable_potential_mul_sq hV hψ hc)
    (h.mono fun x hx => by linarith [mul_le_mul_of_nonneg_right hx (sq_nonneg (ψ x))])
  --> this : ∫ (x : Config d N), a * (U x * ψ x ^ 2) + c * ψ x ^ 2 ≤ ∫ (x : Config d N), V x * ψ x ^ 2
  rw [integral_add h₁ h₂, integral_const_mul, integral_const_mul, norm] at this
  --> this : (a * ∫ (a : Config d N), U a * ψ a ^ 2) + c * 1 ≤ ∫ (x : Config d N), V x * ψ x ^ 2
  unfold meanEnergy
  --> ⊢ a * (kineticEnergy ψ + ∫ (x : Config d N), U x * ψ x ^ 2) + c ≤ kineticEnergy ψ + ∫ (x : Config d N), V x * ψ x ^ 2
  linarith [mul_le_of_le_one_left (kineticEnergy_nonneg ψ) ha]

/-- Every cluster in free space, of any size and statistics, has an enthalpy of at least `μ` per
particle. -/
def IsStable (w : Point d → ℝ) (P R μ : ℝ) : Prop :=
  ∀ (N : ℕ) (ψ : Config d N → ℝ), ContDiff ℝ (⊤ : ℕ∞) ψ → HasCompactSupport ψ →
    ∫ x, ψ x ^ 2 = 1 → μ * N ≤ meanEnergy (enthalpy w P R) ψ

/-- More repulsion keeps a cluster stable. -/
theorem IsStable.mono [NeZero d] {v : Point d → ℝ} (h : IsStable v P R μ) (hv : LocallyIntegrable v)
    (hw : LocallyIntegrable w) (le : ∀ r ≠ 0, v r ≤ w r) : IsStable w P R μ :=
  fun N ψ hψ hc norm => (h N ψ hψ hc norm).trans <| by
    --> ⊢ meanEnergy (enthalpy v P R) ψ ≤ meanEnergy (enthalpy w P R) ψ
    simpa using mul_meanEnergy_add_le (c := 0) (locallyIntegrable_enthalpy hv P R)
      (locallyIntegrable_enthalpy hw P R) hψ.continuous hc norm le_rfl
      (ae_injective_config.mono fun x hx => by simpa [enthalpy] using pairEnergy_mono le hx)

theorem isStable_zero : IsStable (0 : Point d → ℝ) 0 0 0 := fun _ ψ _ _ _ => by
  --> ⊢ 0 * ↑x✝³ ≤ meanEnergy (enthalpy 0 0 0) ψ
  simpa [meanEnergy, enthalpy, pairEnergy] using kineticEnergy_nonneg ψ

/-! ## The reduction -/

/-- `1 / r` is the sum of a kernel `f` of positive type and an integrable kernel `w`. -/
structure IsCoulombSplit (f w : Point d → ℝ) : Prop where
  positiveType : IsPositiveType f
  integrable : Integrable w
  eq_add : ∀ r ≠ 0, coulombKernel r = f r + w r

/-- What the reduction subtracts per electron, if the volume per electron is `v`. -/
noncomputable def splitCost (v : ℝ) (f w : Point d → ℝ) (P : ℝ) : ℝ :=
  P * v + f 0 / 2 + (∫ r, w r) / (2 * v)

namespace IsCoulombSplit

/-- The reduction holds up to a bounded error for each stray electron. -/
theorem exists_enthalpy_le_add_strayCount [NeZero d] (h : IsCoulombSplit f w)
    (he : 0 < cellVolume e) (hP : 0 ≤ P) (R : ℝ) {δ : ℝ} (hδ : 0 < δ) :
    ∃ D K : ℝ, ∀ᶠ n : ℕ in atTop, ∀ x : Config d (n ^ d), x.Injective →
      enthalpy w P R x - n ^ d * (splitCost (cellVolume e) f w P + δ) ≤
        coulombEnergy e n x + K * strayCount (container e n) D x := by
  have hρ := inv_nonneg.2 he.le
  --> hρ : 0 ≤ (cellVolume e)⁻¹
  obtain ⟨D, inside, hD⟩ := ((eventually_chargePotential_inside hρ h.integrable (half_pos hδ)).and
    (eventually_ge_atTop R)).exists
  --> D : ℝ
  --> inside : ∀ (S : Set (Point d)) (r : Point d), MeasurableSet S → ball r D ⊆ S → |chargePotential w (uniformCharge (cellVolume e)⁻¹ S) r - (cellVolume e)⁻¹ * ∫ (u : Point d), w u| ≤ δ / 2
  --> hD : R ≤ D
  set a := ((cellVolume e)⁻¹ * ∫ u, w u) + δ / 2 with ha
  set B := (cellVolume e)⁻¹ * ∫ u, |w u|
  refine ⟨D, B - a + P * volume.real (ball (0 : Point d) R), ?_⟩
  --> ⊢ ∀ᶠ (n : ℕ) in atTop, ∀ (x : Config d (n ^ d)), Function.Injective x → … ≤ coulombEnergy e n x + (B - a + P * volume.real (ball 0 R)) * ↑(strayCount (container e n) D x)
  filter_upwards [eventually_abs_mutualEnergy_sub_le he h.integrable hδ] with n self x hx
  --> n : ℕ
  --> self : |mutualEnergy w (backgroundCharge e n) (backgroundCharge e n) - ↑n ^ d * ((cellVolume e)⁻¹ * ∫ (u : Point d), w u)| ≤ δ * ↑n ^ d
  --> x : Config d (n ^ d);  hx : Function.Injective x
  have hΛ := isCompact_container e n
  --> hΛ : IsCompact (container e n)
  have electrons := sum_le_strayCount (φ := chargePotential w (backgroundCharge e n)) (a := a)
    (b := B - a) (fun r hr => sub_le_iff_le_add'.1 (le_of_abs_le (inside _ r hΛ.measurableSet hr)))
    (fun r _ => by simpa using le_of_abs_le (abs_chargePotential_le hρ h.integrable _ r)) x
  --> electrons : ∑ i, chargePotential w (backgroundCharge e n) (x i) ≤ ↑(n ^ d) * a + (B - a) * ↑(strayCount (container e n) D x)
  grw [coulombEnergy_eq_jelliumEnergy he, jelliumEnergy_eq_add h.eq_add
    h.positiveType.locallyIntegrable h.integrable.locallyIntegrable hΛ hx,
    ← h.positiveType.le_jelliumEnergy _ x, jelliumEnergy, electrons,
    ← sub_le_of_abs_sub_le_left self, enthalpy, coveredVolume_le hΛ.measure_ne_top hD]
  --> ⊢ pairEnergy w x + P * (volume.real (container e n) + volume.real (ball 0 R) * ↑(strayCount (container e n) D x)) - … ≤ -(↑(n ^ d) * f 0 / 2) + (pairEnergy w x - (↑(n ^ d) * a + (B - a) * ↑(strayCount (container e n) D x)) + (↑n ^ d * ((cellVolume e)⁻¹ * ∫ (u : Point d), w u) - δ * ↑n ^ d) / 2) + …
  rw [volume_container he, splitCost, ha, Nat.cast_pow]
  exact le_of_eq (by ring)

/-- **The reduction, for configurations.** -/
theorem exists_enthalpy_le_coulombEnergy (h : IsCoulombSplit f w) (hd : 2 ≤ d)
    (he : 0 < cellVolume e) (hP : 0 ≤ P) (R : ℝ) :
    ∃ C : ℝ, ∀ ε ∈ Ioc (0 : ℝ) 1, ∀ᶠ n : ℕ in atTop, ∀ x : Config d (n ^ d), x.Injective →
      (1 - ε) * enthalpy w P R x - n ^ d * (splitCost (cellVolume e) f w P + C * ε) ≤
        coulombEnergy e n x := by
  have : NeZero d := ⟨by omega⟩
  obtain ⟨C, confinement⟩ := exists_strayCount_le_coulombEnergy hd he
  --> C : ℝ
  --> confinement : ∀ (D K : ℝ), ∀ᶠ (n : ℕ) in atTop, ∀ (x : Config d (n ^ d)), Function.Injective x → K * ↑(strayCount (container e n) D x) - C * ↑n ^ d ≤ coulombEnergy e n x
  refine ⟨C + 1 - splitCost (cellVolume e) f w P, fun ε ⟨hε, hε₁⟩ => ?_⟩
  --> ε : ℝ;  x✝ : ε ∈ Ioc 0 1;  hε : 0 < ε;  hε₁ : ε ≤ 1
  --> ⊢ ∀ᶠ (n : ℕ) in atTop, ∀ (x : Config d (n ^ d)), Function.Injective x → (1 - ε) * enthalpy w P R x - ↑n ^ d * (splitCost (cellVolume e) f w P + (C + 1 - splitCost (cellVolume e) f w P) * ε) ≤ coulombEnergy e n x
  obtain ⟨D, K, bulk⟩ := h.exists_enthalpy_le_add_strayCount he hP R hε
  --> D K : ℝ
  --> bulk : ∀ᶠ (n : ℕ) in atTop, ∀ (x : Config d (n ^ d)), Function.Injective x → enthalpy w P R x - ↑n ^ d * (splitCost (cellVolume e) f w P + ε) ≤ coulombEnergy e n x + K * ↑(strayCount (container e n) D x)
  filter_upwards [bulk, confinement D ((1 - ε) * K / ε)] with n h₁ h₂ x hx
  --> n : ℕ
  --> h₁ : ∀ (x : Config d (n ^ d)), Function.Injective x → enthalpy w P R x - ↑n ^ d * (splitCost (cellVolume e) f w P + ε) ≤ coulombEnergy e n x + K * ↑(strayCount (container e n) D x)
  --> h₂ : ∀ (x : Config d (n ^ d)), Function.Injective x → (1 - ε) * K / ε * ↑(strayCount (container e n) D x) - C * ↑n ^ d ≤ coulombEnergy e n x
  --> x : Config d (n ^ d);  hx : Function.Injective x
  have h₂ := h₂ x hx
  --> h₂ : (1 - ε) * K / ε * ↑(strayCount (container e n) D x) - C * ↑n ^ d ≤ coulombEnergy e n x
  field_simp at h₂
  --> h₂ : (1 - ε) * K * ↑(strayCount (container e n) D x) - ε * C * ↑n ^ d ≤ ε * coulombEnergy e n x
  linarith [mul_le_mul_of_nonneg_left (h₁ x hx) (sub_nonneg.2 hε₁),
    show 0 ≤ ε ^ 2 * n ^ d by positivity]

/-- **The reduction.** A lower bound on the enthalpy of large clusters of electrons with the
interaction `w` gives one on the energy of the electron gas. -/
theorem energyAtLeast_of_fermi (h : IsCoulombSplit f w) (hd : 2 ≤ d) (he : 0 < cellVolume e)
    (hP : 0 ≤ P) {up : ℕ → ℕ} (stable : ∀ᶠ N : ℕ in atTop, ∀ ψ : Config d N → ℝ,
      IsFermiState (up N) ψ → μ * N ≤ meanEnergy (enthalpy w P R) ψ)
    (hb : b < μ - splitCost (cellVolume e) f w P) : EnergyAtLeast e up b := by
  have : NeZero d := ⟨by omega⟩
  obtain ⟨C, hC⟩ := h.exists_enthalpy_le_coulombEnergy hd he hP R
  --> C : ℝ
  --> hC : ∀ ε ∈ Ioc 0 1, ∀ᶠ (n : ℕ) in atTop, ∀ (x : Config d (n ^ d)), Function.Injective x → (1 - ε) * enthalpy w P R x - ↑n ^ d * (splitCost (cellVolume e) f w P + C * ε) ≤ coulombEnergy e n x
  have small : ∀ᶠ ε in 𝓝 0, b < (1 - ε) * μ - (splitCost (cellVolume e) f w P + C * ε) :=
    continuousAt_const.eventually_lt (by fun_prop) (by simpa)
  obtain ⟨ε, hb, hε⟩ := ((small.filter_mono nhdsWithin_le_nhds).and (Ioc_mem_nhdsGT one_pos)).exists
  --> ε : ℝ;  hb : b < (1 - ε) * μ - (splitCost (cellVolume e) f w P + C * ε);  hε : 0 < ε ∧ ε ≤ 1
  filter_upwards [hC ε hε, (tendsto_pow_atTop (NeZero.ne d)).eventually stable]
    with n pointwise stable ψ hψ
  --> n : ℕ
  --> pointwise : ∀ (x : Config d (n ^ d)), Function.Injective x → (1 - ε) * enthalpy w P R x - ↑n ^ d * (splitCost (cellVolume e) f w P + C * ε) ≤ coulombEnergy e n x
  --> stable : ∀ (ψ : Config d (n ^ d) → ℝ), IsFermiState (up (n ^ d)) ψ → μ * ↑(n ^ d) ≤ meanEnergy (enthalpy w P R) ψ
  --> ψ : Config d (n ^ d) → ℝ;  hψ : IsFermiState (up (n ^ d)) ψ
  --> ⊢ ↑n ^ d * b ≤ meanEnergy (coulombEnergy e n) ψ
  have := sub_nonneg.2 hε.2
  --> this : 0 ≤ 1 - ε
  grw [← mul_meanEnergy_add_le (locallyIntegrable_enthalpy h.integrable.locallyIntegrable P R)
    (locallyIntegrable_coulombEnergy hd he n) hψ.1.continuous hψ.2.1 hψ.2.2.2
    (sub_le_self 1 hε.1.le) (ae_injective_config.mono pointwise), ← stable ψ hψ, hb, Nat.cast_pow]
  --> ⊢ ↑n ^ d * ((1 - ε) * μ - (splitCost (cellVolume e) f w P + C * ε)) ≤ (1 - ε) * (μ * ↑n ^ d) + -(↑n ^ d * (splitCost (cellVolume e) f w P + C * ε))
  linarith

/-- The reduction, for a bound that ignores statistics. -/
theorem energyAtLeast (h : IsCoulombSplit f w) (hd : 2 ≤ d) (he : 0 < cellVolume e) (hP : 0 ≤ P)
    (stable : IsStable w P R μ) (up : ℕ → ℕ) (hb : b < μ - splitCost (cellVolume e) f w P) :
    EnergyAtLeast e up b :=
  h.energyAtLeast_of_fermi hd he hP (.of_forall fun N ψ hψ => stable N ψ hψ.1 hψ.2.1 hψ.2.2.2) hb

-- Left out here: 22 repetitive declarations (IsTestOn, hasFDerivAt, exists_cutoff_origin, …, barta_of_locallyLipschitzOn).
end IsCoulombSplit
end Jellium
end Coulomb.Reduction
section Multipole.Basic
open Matrix
open scoped RealInnerProductSpace
namespace Jellium

/-- A scalar, a vector, or a symmetric traceless tensor. -/
inductive Multipole (d : ℕ)
  | scalar (s : ℝ)
  | vector (v : Point d)
  | tensor (H : Matrix (Fin d) (Fin d) ℝ) (symm : H.IsSymm) (traceless : H.trace = 0)

namespace Multipole

variable {d : ℕ}

/-- The number of indices. -/
def rank : Multipole d → ℕ
  | scalar _ => 0
  | vector _ => 1
  | tensor .. => 2

/-- All indices paired with `x`. This is a harmonic polynomial in `x`. -/
noncomputable def value : Multipole d → Point d → ℝ
  | scalar s, _ => s
  | vector v, x => v ⬝ᵥ x
  | tensor H .., x => H *ᵥ x ⬝ᵥ x

/-- All indices but one paired with `x`. -/
noncomputable def lower : Multipole d → Point d → Fin d → ℝ
  | scalar _, _ => 0
  | vector v, _ => v
  | tensor H .., x => H *ᵥ x

/-- The matrix of a tensor, and zero for lower ranks. -/
def matrix : Multipole d → Matrix (Fin d) (Fin d) ℝ
  | scalar _ => 0
  | vector _ => 0
  | tensor H .. => H

attribute [simp] rank.eq_1 rank.eq_2 rank.eq_3 value.eq_1 value.eq_2 value.eq_3 lower.eq_1
  lower.eq_2 lower.eq_3 matrix.eq_1 matrix.eq_2 matrix.eq_3

/-- `q` indices of `X` paired with those of `Y`, and the others with `x`. -/
noncomputable def contract (q : ℕ) (X Y : Multipole d) (x : Point d) : ℝ :=
  match q with
  | 0 => X.value x * Y.value x
  | 1 => X.lower x ⬝ᵥ Y.lower x
  | 2 => ∑ a, X.matrix a ⬝ᵥ Y.matrix a
  | _ + 3 => 0

noncomputable instance : SMul ℝ (Multipole d) where
  smul c
    | scalar s => scalar (c * s)
    | vector v => vector (c • v)
    | tensor H symm traceless => tensor (c • H) (symm.smul c) (by simp [traceless])

variable (q : ℕ) (X Y : Multipole d) (x : Point d) (c s : ℝ)

theorem rank_le_two : X.rank ≤ 2 := by cases X <;> simp

@[simp] theorem smul_scalar : c • (scalar s : Multipole d) = scalar (c * s) := rfl

@[simp] theorem smul_vector : c • vector x = vector (c • x) := rfl

@[simp] theorem smul_tensor (H : Matrix (Fin d) (Fin d) ℝ) (symm traceless) :
    c • tensor H symm traceless = tensor (c • H) (symm.smul c) (by simp [traceless]) := rfl

@[simp] theorem rank_smul : (c • X).rank = X.rank := by cases X <;> rfl

@[simp] theorem value_smul : (c • X).value x = c * X.value x := by cases X <;> simp [smul_mulVec]

@[simp] theorem lower_smul : (c • X).lower x = c • X.lower x := by cases X <;> simp [smul_mulVec]

@[simp] theorem matrix_smul : (c • X).matrix = c • X.matrix := by cases X <;> simp

theorem contract_comm : contract q X Y x = contract q Y X x := by
  rcases q with _ | _ | _ | q <;> simp only [contract, dotProduct, mul_comm]

@[simp] theorem contract_smul_left : contract q (c • X) Y x = c * contract q X Y x := by
  rcases q with _ | _ | _ | q <;> simp [contract, dotProduct, Finset.mul_sum, mul_assoc]

@[simp] theorem contract_smul_right : contract q X (c • Y) x = c * contract q X Y x := by
  simp only [contract_comm q X, contract_smul_left]

@[simp] theorem contract_scalar_left :
    contract q (scalar s) Y x = if q = 0 then s * Y.value x else 0 := by
  rcases q with _ | _ | _ | q <;> simp [contract, dotProduct]

@[simp] theorem contract_scalar_right :
    contract q X (scalar s) x = if q = 0 then s * X.value x else 0 := by
  rw [contract_comm, contract_scalar_left]

theorem contract_eq_zero {q : ℕ} {X Y : Multipole d} (h : X.rank < q ∨ Y.rank < q) (x : Point d) :
    contract q X Y x = 0 := by
  wlog left : X.rank < q
  --> this : ∀ {d q : ℕ} {X Y : Multipole d}, X.rank < q ∨ Y.rank < q → ∀ (x : Point d), X.rank < q → contract q X Y x = 0
  --> left : ¬X.rank < q
  · rw [contract_comm, this h.symm x (h.resolve_left left)]
  --> left : X.rank < q
  rcases q with _ | _ | _ | q <;> cases X <;> simp [contract, dotProduct] at left ⊢

theorem value_dilate : X.value (c • x) = c ^ X.rank * X.value x := by
  cases X <;> simp [mulVec_smul, sq, mul_assoc]

theorem lower_dilate : X.lower (c • x) = c ^ (X.rank - 1) • X.lower x := by
  cases X <;> simp [mulVec_smul]

/-- A contraction is homogeneous in `x`. -/
theorem contract_dilate :
    contract q X Y (c • x) = c ^ (X.rank - q + (Y.rank - q)) * contract q X Y x := by
  rcases q with _ | _ | _ | q <;>
    simp [contract, value_dilate, lower_dilate, Nat.sub_eq_zero_of_le (rank_le_two _)] <;> ring

theorem contract_neg : contract q X Y (-x) = (-1) ^ (X.rank + Y.rank) * contract q X Y x := by
  by_cases h : X.rank < q ∨ Y.rank < q
  --> h : X.rank < q ∨ Y.rank < q
  · simp [contract_eq_zero h]
  --> h : ¬(X.rank < q ∨ Y.rank < q)
  rw [← neg_one_smul ℝ x, contract_dilate,
    show X.rank + Y.rank = X.rank - q + (Y.rank - q) + 2 * q by omega]
  --> ⊢ (-1) ^ (X.rank - q + (Y.rank - q)) * contract q X Y x = (-1) ^ (X.rank - q + (Y.rank - q) + 2 * q) * contract q X Y x
  simp [pow_add]

/-- At the origin, only full contractions remain. -/
theorem contract_origin {q : ℕ} {X Y : Multipole d} (h : ¬(X.rank = q ∧ Y.rank = q)) :
    contract q X Y 0 = 0 := by
  by_cases high : X.rank < q ∨ Y.rank < q
  --> high : X.rank < q ∨ Y.rank < q
  · exact contract_eq_zero high 0
  --> high : ¬(X.rank < q ∨ Y.rank < q)
  rw [← zero_smul ℝ (0 : Point d), contract_dilate, zero_pow (by omega), zero_mul]

/-- A full contraction does not depend on the point. -/
theorem contract_full {q : ℕ} {X Y : Multipole d} (hX : X.rank = q) (hY : Y.rank = q)
    (x : Point d) : contract q X Y x = contract q X Y 0 := by
  simpa [hX, hY] using (contract_dilate q X Y x 0).symm

theorem inner_eq_dot (x y : Point d) : ⟪x, y⟫ = x ⬝ᵥ y := dotProduct_comm _ _

theorem mulVec_dot_comm {H : Matrix (Fin d) (Fin d) ℝ} (symm : H.IsSymm) (u v : Fin d → ℝ) :
    H *ᵥ u ⬝ᵥ v = H *ᵥ v ⬝ᵥ u := by
  rw [dotProduct_comm, dotProduct_mulVec, ← mulVec_transpose, symm]

end Multipole

end Jellium

end Multipole.Basic

section Multipole.Wick

/-! # The Fourier transform of a contraction times a Gaussian

A factor `k` in the spectrum is a derivative in space. It acts on the Gaussian, or removes a factor
`x` that an earlier derivative has produced. Multipoles are traceless, so this can only pair an
index of one multipole with an index of the other, and Wick's rule counts the ways to do so. -/

open MeasureTheory Real Finset Matrix
open scoped RealInnerProductSpace Nat

namespace Jellium.Multipole

variable {d n : ℕ} {β : ℝ} {P F : Point d → ℝ}

/-- Multiplying the spectrum of `exp (-β * ‖x‖ ^ 2)` by `i ^ n * P k` multiplies that function by
`F x`. -/
structure IsSymbol (β : ℝ) (n : ℕ) (P F : Point d → ℝ) : Prop where
  moments (a : ℝ) : Integrable fun k : Point d => exp (a * ‖k‖) * (gaussianSpectrum d √β ‖k‖ * P k)
  integral_eq (x : Point d) : ∫ k, gaussianSpectrum d √β ‖k‖ * P k * cos (⟪k, x⟫ + n * (π / 2)) =
    F x * exp (-β * ‖x‖ ^ 2)

theorem gaussianSpectrum_sqrt (hβ : 0 < β) (k : ℝ) :
    gaussianSpectrum d √β k = (2 * √π)⁻¹ ^ d * (exp (-(1 / (4 * β)) * k ^ 2) / √β ^ d) := by
  rw [gaussianSpectrum, div_pow, mul_pow, sq_sqrt hβ.le, mul_inv _ √β, mul_pow]
  --> ⊢ (2 * √π)⁻¹ ^ d * (√β)⁻¹ ^ d * rexp (-(k ^ 2 / (2 ^ 2 * β))) = …
  ring_nf

theorem isSymbol_one (hβ : 0 < β) : IsSymbol β 0 (fun _ : Point d => 1) fun _ => 1 where
  moments a := by
    --> ⊢ Integrable (fun k => rexp (a * ‖k‖) * (gaussianSpectrum d √β ‖k‖ * 1)) volume
    have : Integrable fun k : Point d => exp (a * ‖k‖ + -(1 / (4 * β)) * ‖k‖ ^ 2) := by
      refine ((integrable_gaussian_point (b := 1 / (8 * β)) (by positivity)).const_mul
        (exp (2 * β * a ^ 2))).mono' (by fun_prop) (.of_forall fun k => ?_)
      --> k : Point d
      --> ⊢ ‖rexp (a * ‖k‖ + -(1 / (4 * β)) * ‖k‖ ^ 2)‖ ≤ rexp (2 * β * a ^ 2) * rexp (-(1 / (8 * β)) * ‖k‖ ^ 2)
      rw [norm_eq_abs, abs_exp, ← exp_add, exp_le_exp]
      --> ⊢ a * ‖k‖ + -(1 / (4 * β)) * ‖k‖ ^ 2 ≤ 2 * β * a ^ 2 + -(1 / (8 * β)) * ‖k‖ ^ 2
      field_simp
      --> ⊢ ‖k‖ * (a * 4 * β + -‖k‖) * 8 ≤ 4 * (a ^ 2 * β ^ 2 * 2 * 8 + -‖k‖ ^ 2)
      linarith [sq_nonneg (‖k‖ - 4 * β * a)]
    refine (this.const_mul ((2 * √π)⁻¹ ^ d / √β ^ d)).congr (.of_forall fun k => ?_)
    --> k : Point d  ⊢ (fun x => (2 * √π)⁻¹ ^ d / √β ^ d * rexp (a * ‖x‖ + -(1 / (4 * β)) * ‖x‖ ^ 2)) k = … k
    simp only [gaussianSpectrum_sqrt hβ, exp_add]
    --> ⊢ (2 * √π)⁻¹ ^ d / √β ^ d * (rexp (a * ‖k‖) * rexp (-(1 / (4 * β)) * ‖k‖ ^ 2)) = rexp (a * ‖k‖) * ((2 * √π)⁻¹ ^ d * (rexp (-(1 / (4 * β)) * ‖k‖ ^ 2) / √β ^ d) * 1)
    ring
  integral_eq x := by
    --> ⊢ ∫ (k : Point d), gaussianSpectrum d √β ‖k‖ * 1 * cos (⟪k, x⟫ + ↑0 * (π / 2)) = 1 * rexp (-β * ‖x‖ ^ 2)
    simpa [hβ.le] using ((hasSpectrum_gaussianSpectrum (sqrt_pos.2 hβ)).eq x).symm

namespace IsSymbol

theorem integrable (h : IsSymbol β n P F) (x : Point d) (θ : ℝ) :
    Integrable fun k => gaussianSpectrum d √β ‖k‖ * P k * cos (⟪k, x⟫ + θ) :=
  integrable_mul_cos_comp (by simpa using h.moments 0) (by fun_prop)

theorem congr {n' : ℕ} {P' F' : Point d → ℝ} (h : IsSymbol β n P F) (hn : n = n')
    (hP : ∀ k, P k = P' k) (hF : ∀ x, F x = F' x) : IsSymbol β n' P' F' := by
  rwa [← hn, ← funext hP, ← funext hF]

theorem const_mul (h : IsSymbol β n P F) (c : ℝ) : IsSymbol β n (c * P ·) (c * F ·) where
  moments a := by simpa only [mul_left_comm c] using (h.moments a).const_mul c
  integral_eq x := by
    --> ⊢ ∫ (k : Point d), gaussianSpectrum d √β ‖k‖ * (c * P k) * cos (⟪k, x⟫ + ↑n * (π / 2)) = c * F x * rexp (-β * ‖x‖ ^ 2)
    rw [mul_assoc, ← h.integral_eq, ← integral_const_mul]
    --> ⊢ … = ∫ (a : Point d), c * (gaussianSpectrum d √β ‖a‖ * P a * cos (⟪a, x⟫ + ↑n * (π / 2)))
    exact integral_congr_ae (.of_forall fun k => by ring)

protected theorem sum {ι : Type*} [Fintype ι] {P F : ι → Point d → ℝ}
    (h : ∀ i, IsSymbol β n (P i) (F i)) : IsSymbol β n (∑ i, P i ·) (∑ i, F i ·) where
  moments a := by
    --> ⊢ Integrable (fun k => rexp (a * ‖k‖) * (gaussianSpectrum d √β ‖k‖ * ∑ i, P i k)) volume
    simpa only [Finset.mul_sum] using integrable_finsetSum _ fun i _ => (h i).moments a
  integral_eq x := by
    --> ⊢ ∫ (k : Point d), (gaussianSpectrum d √β ‖k‖ * ∑ i, P i k) * cos (⟪k, x⟫ + ↑n * (π / 2)) = (∑ i, F i x) * rexp (-β * ‖x‖ ^ 2)
    simp only [Finset.mul_sum, Finset.sum_mul, ← (h _).integral_eq]
    --> ⊢ ∫ (k : Point d), ∑ i, gaussianSpectrum d √β ‖k‖ * P i k * cos (⟪k, x⟫ + ↑n * (π / 2)) = ∑ x_1, ∫ (k : Point d), gaussianSpectrum d √β ‖k‖ * P x_1 k * cos (⟪k, x⟫ + ↑n * (π / 2))
    exact integral_finsetSum _ fun i _ => (h i).integrable x _

theorem moments_inner_mul (h : IsSymbol β n P F) (u : Point d) (a : ℝ) :
    Integrable fun k : Point d => exp (a * ‖k‖) * (gaussianSpectrum d √β ‖k‖ * (⟪u, k⟫ * P k)) := by
  refine ((h.moments (a + 1)).mul_bdd (g := fun k => ⟪u, k⟫ / exp ‖k‖) (c := ‖u‖)
    (Measurable.aestronglyMeasurable (by fun_prop)) (.of_forall fun k => ?_)).congr
    (.of_forall fun k => by simp [add_mul, exp_add, field])
  --> k : Point d  ⊢ ‖⟪u, k⟫ / rexp ‖k‖‖ ≤ ‖u‖
  grw [norm_div, norm_inner_le_norm, norm_eq_abs, abs_exp, div_le_iff₀ (exp_pos _),
    ← add_one_le_exp]
  --> ⊢ ‖u‖ * ‖k‖ ≤ ‖u‖ * (‖k‖ + 1)
  simp [mul_add]

/-- A linear factor in the spectrum is a derivative. -/
theorem inner_mul (h : IsSymbol β n P F) (u : Point d) {F' : Point d → ℝ}
    (hF : ∀ x, HasDerivAt (fun t : ℝ => F (x + t • u)) (F' x) 0) :
    IsSymbol β (n + 1) (fun k => ⟪u, k⟫ * P k) fun x => F' x + -2 * β * ⟪u, x⟫ * F x := by
  refine ⟨h.moments_inner_mul u, fun x => ?_⟩
  --> x : Point d
  --> ⊢ ∫ (k : Point d), gaussianSpectrum d √β ‖k‖ * (⟪u, k⟫ * P k) * cos (⟪k, x⟫ + ↑(n + 1) * (π / 2)) = (F' x + -2 * β * ⟪u, x⟫ * F x) * rexp (-β * ‖x‖ ^ 2)
  have bound := h.moments_inner_mul u 0
  --> bound : Integrable (fun k => rexp (0 * ‖k‖) * (gaussianSpectrum d √β ‖k‖ * (⟪u, k⟫ * P k))) volume
  simp only [zero_mul, Real.exp_zero, one_mul] at bound
  --> bound : Integrable (fun k => gaussianSpectrum d √β ‖k‖ * (⟪u, k⟫ * P k)) volume
  have line (t : ℝ) := ((hasDerivAt_id' t).smul_const u).const_add x
  --> line : ∀ (t : ℝ), HasDerivAt (fun x_1 => x + x_1 • u) (1 • u) t
  have left := (hasDerivAt_integral_of_dominated_loc_of_deriv_le (x₀ := (0 : ℝ))
    (F := fun t k => gaussianSpectrum d √β ‖k‖ * P k * cos (⟪k, x + t • u⟫ + n * (π / 2)))
    (F' := fun t k => gaussianSpectrum d √β ‖k‖ * (⟪u, k⟫ * P k) *
      cos (⟪k, x + t • u⟫ + n * (π / 2) + π / 2))
    Filter.univ_mem (.of_forall fun t => (h.integrable _ _).1) (h.integrable _ _)
    (integrable_mul_cos_comp bound (by fun_prop)).1
    (.of_forall fun k t _ => by grw [norm_eq_abs, abs_mul, abs_cos_le_one, mul_one]) bound.abs
    (.of_forall fun k t _ =>
      ((((hasDerivAt_const t k).inner ℝ (line t)).add_const _).cos.const_mul _).congr_deriv
      (by simp [cos_add_pi_div_two, real_inner_comm u]; ring))).2
  --> left : HasDerivAt (fun n_1 => ∫ (a : Point d), gaussianSpectrum d √β ‖a‖ * P a * cos (⟪a, x + n_1 • u⟫ + ↑n * (π / 2))) (∫ (a : Point d), gaussianSpectrum d √β ‖a‖ * (⟪u, a⟫ * P a) * cos (⟪a, x + 0 • u⟫ + ↑n * (π / 2) + π / 2)) 0
  simp only [h.integral_eq] at left
  --> left : HasDerivAt (fun n => F (x + n • u) * rexp (-β * ‖x + n • u‖ ^ 2)) … 0
  have := left.unique ((hF x).mul ((line 0).norm_sq.const_mul (-β)).exp)
  --> this : ∫ (a : Point d), gaussianSpectrum d √β ‖a‖ * (⟪u, a⟫ * P a) * cos (⟪a, x + 0 • u⟫ + ↑n * (π / 2) + π / 2) = F' x * rexp (-β * ‖x + 0 • u‖ ^ 2) + F (x + 0 • u) * (rexp (-β * ‖x + 0 • u‖ ^ 2) * (-β * (2 * ⟪x + 0 • u, 1 • u⟫)))
  simp only [zero_smul, add_zero, one_smul] at this
  --> this : ∫ (a : Point d), … * cos (⟪a, x⟫ + ↑n * (π / 2) + π / 2) = F' x * rexp (-β * ‖x‖ ^ 2) + F x * (rexp (-β * ‖x‖ ^ 2) * (-β * (2 * ⟪x, u⟫)))
  simp only [Nat.cast_succ, add_one_mul, ← add_assoc, this, real_inner_comm u x]
  --> ⊢ F' x * rexp (-β * ‖x‖ ^ 2) + F x * (rexp (-β * ‖x‖ ^ 2) * (-β * (2 * ⟪u, x⟫))) = …
  ring

end IsSymbol

/-- The Laplacian of a Gaussian. -/
theorem isSymbol_norm_sq (hβ : 0 < β) :
    IsSymbol β 2 (fun k : Point d => ‖k‖ ^ 2) fun x => 4 * β ^ 2 * ‖x‖ ^ 2 - 2 * d * β := by
  have twice (u : Point d) := ((isSymbol_one hβ).inner_mul u fun _ => hasDerivAt_const ..).inner_mul
    u fun x => ((((hasDerivAt_const 0 u).inner ℝ
      (((hasDerivAt_id' 0).smul_const u).const_add x)).const_mul _).mul_const _).const_add _
  --> twice : ∀ (u : Point d), IsSymbol β (0 + 1 + 1) (fun k => ⟪u, k⟫ * (⟪u, k⟫ * 1)) fun x => -2 * β * (⟪u, 1 • u⟫ + ⟪0, x + 0 • u⟫) * 1 + -2 * β * ⟪u, x⟫ * (0 + -2 * β * ⟪u, x⟫ * 1)
  refine (IsSymbol.sum fun a => twice (.toLp 2 (Pi.single a 1))).congr rfl (fun k => ?_) fun x => ?_
  --> k : Point d
  --> ⊢ ∑ i, ⟪WithLp.toLp 2 (Pi.single i 1), k⟫ * (⟪WithLp.toLp 2 (Pi.single i 1), k⟫ * 1) = ‖k‖ ^ 2
  all_goals simp only [EuclideanSpace.real_norm_sq_eq, inner_eq_dot, single_one_dotProduct]
  --> ⊢ ∑ x, k.ofLp x * (k.ofLp x * 1) = ∑ x, k.ofLp x ^ 2
  · simp [sq]
  --> x : Point d
  --> ⊢ ∑ x_1, (-2 * β * ((1 • WithLp.toLp 2 (Pi.single x_1 1)).ofLp x_1 + WithLp.ofLp 0 ⬝ᵥ (x + 0 • WithLp.toLp 2 (Pi.single x_1 1)).ofLp) * 1 + -2 * β * x.ofLp x_1 * (0 + -2 * β * x.ofLp x_1 * 1)) = 4 * β ^ 2 * ∑ x_1, x.ofLp x_1 ^ 2 - 2 * ↑d * β
  · simp [sum_add_distrib, ← sq, mul_pow, ← Finset.mul_sum]
    --> ⊢ -(↑d * (2 * β)) + 2 ^ 2 * β ^ 2 * ∑ i, x.ofLp i ^ 2 = 4 * β ^ 2 * ∑ x_1, x.ofLp x_1 ^ 2 - 2 * ↑d * β
    ring

theorem hasDerivAt_value (Y : Multipole d) (x u : Point d) :
    HasDerivAt (fun t : ℝ => Y.value (x + t • u)) (Y.rank * (u ⬝ᵥ Y.lower x)) 0 := by
  have expand (t : ℝ) : Y.value (x + t • u) =
      Y.value x + (t * (Y.rank * (u ⬝ᵥ Y.lower x)) + t ^ 2 * (Y.matrix *ᵥ u ⬝ᵥ u)) := by
    rcases Y with s | v | ⟨H, symm, _⟩
    --> s : ℝ
    --> ⊢ (scalar s).value (x + t • u) = (scalar s).value x + (t * (↑(scalar s).rank * u.ofLp ⬝ᵥ (scalar s).lower x) + t ^ 2 * (scalar s).matrix *ᵥ u.ofLp ⬝ᵥ u.ofLp)
    · simp
    --> v : Point d
    --> ⊢ (vector v).value (x + t • u) = (vector v).value x + (t * (↑(vector v).rank * u.ofLp ⬝ᵥ (vector v).lower x) + t ^ 2 * (vector v).matrix *ᵥ u.ofLp ⬝ᵥ u.ofLp)
    · simp [dotProduct_comm]
    --> H : Matrix (Fin d) (Fin d) ℝ;  symm : H.IsSymm;  traceless✝ : H.trace = 0
    --> ⊢ (tensor H symm traceless✝).value (x + t • u) = (tensor H symm traceless✝).value x + (t * (↑(tensor H symm traceless✝).rank * u.ofLp ⬝ᵥ (tensor H symm traceless✝).lower x) + t ^ 2 * (tensor H symm traceless✝).matrix *ᵥ u.ofLp ⬝ᵥ u.ofLp)
    · simp [mulVec_add, mulVec_smul, mulVec_dot_comm symm u x, dotProduct_comm u.ofLp]
      --> ⊢ H *ᵥ x.ofLp ⬝ᵥ x.ofLp + t * H *ᵥ x.ofLp ⬝ᵥ u.ofLp + t * (H *ᵥ x.ofLp ⬝ᵥ u.ofLp + t * H *ᵥ u.ofLp ⬝ᵥ u.ofLp) = H *ᵥ x.ofLp ⬝ᵥ x.ofLp + (t * (2 * H *ᵥ x.ofLp ⬝ᵥ u.ofLp) + t ^ 2 * H *ᵥ u.ofLp ⬝ᵥ u.ofLp)
      ring
  simp only [expand, hasDerivAt_const_add_iff]
  --> ⊢ HasDerivAt (fun x_1 => x_1 * (↑Y.rank * u.ofLp ⬝ᵥ Y.lower x) + x_1 ^ 2 * Y.matrix *ᵥ u.ofLp ⬝ᵥ u.ofLp) (↑Y.rank * u.ofLp ⬝ᵥ Y.lower x) 0
  exact ((hasDerivAt_mul_const _).add ((hasDerivAt_pow 2 0).mul_const _)).congr_deriv (by simp)

theorem hasDerivAt_dot_lower (Y : Multipole d) (v : Fin d → ℝ) (x u : Point d) :
    HasDerivAt (fun t : ℝ => v ⬝ᵥ Y.lower (x + t • u)) (Y.matrix *ᵥ v ⬝ᵥ u) 0 := by
  rcases Y with s | w | ⟨H, symm, _⟩
  --> s : ℝ  ⊢ HasDerivAt (fun t => v ⬝ᵥ (scalar s).lower (x + t • u)) ((scalar s).matrix *ᵥ v ⬝ᵥ u.ofLp) 0
  · simpa using hasDerivAt_const _ _
  --> w : Point d
  --> ⊢ HasDerivAt (fun t => v ⬝ᵥ (vector w).lower (x + t • u)) ((vector w).matrix *ᵥ v ⬝ᵥ u.ofLp) 0
  · simpa using hasDerivAt_const _ _
  --> H : Matrix (Fin d) (Fin d) ℝ;  symm : H.IsSymm;  traceless✝ : H.trace = 0
  --> ⊢ HasDerivAt (fun t => v ⬝ᵥ (tensor H symm traceless✝).lower (x + t • u)) ((tensor H symm traceless✝).matrix *ᵥ v ⬝ᵥ u.ofLp) 0
  · simpa [mulVec_add, mulVec_smul, mulVec_dot_comm symm v, dotProduct_comm v] using
      hasDerivAt_mul_const _

/-- The sum over the ways to pair `j` more indices, with a factor `c` for each pair and for each
index that remains. -/
noncomputable def wickSum (c : ℝ) (q : ℕ) (X Y : Multipole d) (x : Point d) : ℝ :=
  ∑ j ∈ range 3, (X.rank - q).choose j * (Y.rank - q).choose j * j ! *
    c ^ (X.rank - q - j + (Y.rank - q)) * contract (q + j) X Y x

/-- Wick's rule with no indices paired in the spectrum. Each index of `X` is one derivative. -/
theorem IsSymbol.value_mul {Y : Multipole d}
    (h : IsSymbol β Y.rank Y.value fun x => (-2 * β) ^ Y.rank * Y.value x) (X : Multipole d) :
    IsSymbol β (X.rank + Y.rank) (contract 0 X Y) (wickSum (-2 * β) 0 X Y) := by
  have once (u) := h.inner_mul u fun x => (Y.hasDerivAt_value x u).const_mul _
  --> once : ∀ (u : Point d), IsSymbol β (Y.rank + 1) (fun k => ⟪u, k⟫ * Y.value k) fun x => (-2 * β) ^ Y.rank * (↑Y.rank * u.ofLp ⬝ᵥ Y.lower x) + -2 * β * ⟪u, x⟫ * ((-2 * β) ^ Y.rank * Y.value x)
  have twice (u v) := (once u).inner_mul v fun x =>
    (((Y.hasDerivAt_dot_lower u x v).const_mul _).const_mul _).fun_add
      ((((hasDerivAt_const 0 u).inner ℝ (((hasDerivAt_id' 0).smul_const v).const_add x)).const_mul
        _).fun_mul ((Y.hasDerivAt_value x v).const_mul _))
  generalize -2 * β = c at *
  --> c : ℝ;  h : IsSymbol β Y.rank Y.value fun x => c ^ Y.rank * Y.value x
  --> once : ∀ (u : Point d), IsSymbol β (Y.rank + 1) (fun k => ⟪u, k⟫ * Y.value k) fun x => c ^ Y.rank * (↑Y.rank * u.ofLp ⬝ᵥ Y.lower x) + c * ⟪u, x⟫ * (c ^ Y.rank * Y.value x)
  --> twice : ∀ (u v : Point d), IsSymbol β (Y.rank + 1 + 1) (fun k => ⟪v, k⟫ * (⟪u, k⟫ * Y.value k)) fun x => c ^ Y.rank * (↑Y.rank * Y.matrix *ᵥ u.ofLp ⬝ᵥ v.ofLp) + (c * (⟪u, 1 • v⟫ + ⟪0, x + 0 • v⟫) * (c ^ Y.rank * Y.value (x + 0 • v)) + c * ⟪u, x + 0 • v⟫ * (c ^ Y.rank * (↑Y.rank * v.ofLp ⬝ᵥ Y.lower x))) + c * ⟪v, x⟫ * (c ^ Y.rank * (↑Y.rank * u.ofLp ⬝ᵥ Y.lower x) + c * ⟪u, x⟫ * (c ^ Y.rank * Y.value x))
  --> ⊢ IsSymbol β (X.rank + Y.rank) (contract 0 X Y) (wickSum c 0 X Y)
  rcases X with s | v | ⟨H, symm, traceless⟩
  --> s : ℝ  ⊢ IsSymbol β ((scalar s).rank + Y.rank) (contract 0 (scalar s) Y) (wickSum c 0 (scalar s) Y)
  · exact (h.const_mul s).congr (by simp) (by simp) fun x => by simp [wickSum, mul_left_comm]
  --> v : Point d
  --> ⊢ IsSymbol β ((vector v).rank + Y.rank) (contract 0 (vector v) Y) (wickSum c 0 (vector v) Y)
  · refine (once v).congr (add_comm ..) (by simp [contract, inner_eq_dot]) fun x => ?_
    --> x : Point d
    --> ⊢ c ^ Y.rank * (↑Y.rank * v.ofLp ⬝ᵥ Y.lower x) + c * ⟪v, x⟫ * (c ^ Y.rank * Y.value x) = wickSum c 0 (vector v) Y x
    simp [wickSum, sum_range_succ, contract, inner_eq_dot]
    --> ⊢ … + c * v.ofLp ⬝ᵥ x.ofLp * (c ^ Y.rank * Y.value x) = c ^ (1 + Y.rank) * (v.ofLp ⬝ᵥ x.ofLp * Y.value x) + ↑Y.rank * c ^ Y.rank * v.ofLp ⬝ᵥ Y.lower x
    ring
  --> H : Matrix (Fin d) (Fin d) ℝ;  symm : H.IsSymm;  traceless : H.trace = 0
  --> ⊢ IsSymbol β ((tensor H symm traceless).rank + Y.rank) (contract 0 (tensor H symm traceless) Y) (wickSum c 0 (tensor H symm traceless) Y)
  refine (IsSymbol.sum fun a => twice (.toLp 2 (H a)) (.toLp 2 (Pi.single a 1))).congr
    (add_comm _ 2) (fun k => ?_) fun x => ?_
  --> k : Point d
  --> ⊢ ∑ i, ⟪WithLp.toLp 2 (Pi.single i 1), k⟫ * (⟪WithLp.toLp 2 (H i), k⟫ * Y.value k) = contract 0 (tensor H symm traceless) Y k
  · simp only [contract, value, inner_eq_dot, single_one_dotProduct, ← mul_assoc, ← Finset.sum_mul]
    --> ⊢ ((∑ i, k.ofLp i * H i ⬝ᵥ k.ofLp) * match Y, k with | scalar s, x => s | vector v, x => v.ofLp ⬝ᵥ x.ofLp | tensor H symm traceless, x => H *ᵥ x.ofLp ⬝ᵥ x.ofLp) = H *ᵥ k.ofLp ⬝ᵥ k.ofLp * match Y, k with | scalar s, x => s | vector v, x => v.ofLp ⬝ᵥ x.ofLp | tensor H symm traceless, x => H *ᵥ x.ofLp ⬝ᵥ x.ofLp
    exact congrArg (· * _) (dotProduct_comm _ _)
  --> x : Point d  ⊢ (long)
  have top : Y.rank * ∑ a, H a ⬝ᵥ Y.matrix a = Y.rank.choose 2 * 2 * ∑ a, H a ⬝ᵥ Y.matrix a := by
    cases Y <;> simp [dotProduct]
  trans c ^ Y.rank * (Y.rank * ∑ a, H a ⬝ᵥ Y.matrix a + c * Y.value x * H.trace +
    c * Y.rank * (H *ᵥ x ⬝ᵥ Y.lower x + H *ᵥ Y.lower x ⬝ᵥ x) + c ^ 2 * Y.value x * (H *ᵥ x ⬝ᵥ x))
  · simp only [dotProduct.eq_1 (H *ᵥ _), Matrix.trace, ← sum_add_distrib, Finset.mul_sum]
    refine sum_congr rfl fun a _ => ?_
    --> a : Fin d;  x✝ : a ∈ univ  ⊢ (long)
    simp [inner_eq_dot, mulVec, dotProduct_comm (H a)]
    ring
  --> ⊢ c ^ Y.rank * (↑Y.rank * ∑ a, H a ⬝ᵥ Y.matrix a + c * Y.value x * H.trace + c * ↑Y.rank * (H *ᵥ x.ofLp ⬝ᵥ Y.lower x + H *ᵥ Y.lower x ⬝ᵥ x.ofLp) + c ^ 2 * Y.value x * H *ᵥ x.ofLp ⬝ᵥ x.ofLp) = wickSum c 0 (tensor H symm traceless) Y x
  · simp [wickSum, sum_range_succ, contract, traceless, top, mulVec_dot_comm symm (Y.lower x)]
    --> ⊢ c ^ Y.rank * (↑(Y.rank.choose 2) * 2 * ∑ a, H a ⬝ᵥ Y.matrix a + c * ↑Y.rank * (H *ᵥ x.ofLp ⬝ᵥ Y.lower x + H *ᵥ x.ofLp ⬝ᵥ Y.lower x) + …) = c ^ (2 + Y.rank) * (H *ᵥ x.ofLp ⬝ᵥ x.ofLp * Y.value x) + 2 * ↑Y.rank * c ^ (1 + Y.rank) * H *ᵥ x.ofLp ⬝ᵥ Y.lower x + ↑(Y.rank.choose 2) * 2 * c ^ Y.rank * ∑ a, H a ⬝ᵥ Y.matrix a
    ring

/-- The multipole of lower rank that remains when one index is set to `a`. -/
noncomputable def slice (a : Fin d) : Multipole d → Multipole d
  | scalar _ => scalar 0
  | vector v => scalar (v a)
  | tensor H .. => vector (.toLp 2 (H a))

theorem rank_slice (a : Fin d) (X : Multipole d) : (X.slice a).rank = X.rank - 1 := by
  cases X <;> rfl

theorem contract_succ (q : ℕ) (X Y : Multipole d) (x : Point d) :
    contract (q + 1) X Y x = ∑ a, contract q (X.slice a) (Y.slice a) x := by
  have parts (X : Multipole d) (a) : (X.slice a).value x = X.lower x a ∧
      (X.slice a).lower x = X.matrix a ∧ (X.slice a).matrix = 0 := by
    cases X <;> exact ⟨rfl, rfl, rfl⟩
  rcases q with _ | _ | _ | q <;> simp [contract, parts, dotProduct]

/-- **Wick's rule** for multipoles. -/
theorem isSymbol_contract (hβ : 0 < β) (q : ℕ) (X Y : Multipole d) :
    IsSymbol β (X.rank - q + (Y.rank - q)) (contract q X Y) (wickSum (-2 * β) q X Y) := by
  induction q generalizing X Y with
  | zero =>
    --> ⊢ IsSymbol β (X.rank - 0 + (Y.rank - 0)) (contract 0 X Y) (wickSum (-2 * β) 0 X Y)
    have := IsSymbol.value_mul (β := β) (Y := scalar 1)
      ((isSymbol_one hβ).congr rfl (by simp) (by simp)) Y
    --> this : IsSymbol β (Y.rank + (scalar 1).rank) (contract 0 Y (scalar 1)) (wickSum (-2 * β) 0 Y (scalar 1))
    exact .value_mul (this.congr rfl (by simp) (by simp [wickSum])) X
  | succ q ih =>
    --> ih : ∀ (X Y : Multipole d), IsSymbol β (X.rank - q + (Y.rank - q)) (contract q X Y) (wickSum (-2 * β) q X Y)
    --> ⊢ IsSymbol β (X.rank - (q + 1) + (Y.rank - (q + 1))) (contract (q + 1) X Y) (wickSum (-2 * β) (q + 1) X Y)
    have slices (a) := ih (X.slice a) (Y.slice a)
    --> slices : ∀ (a : Fin d), IsSymbol β ((slice a X).rank - q + ((slice a Y).rank - q)) (contract q (slice a X) (slice a Y)) (wickSum (-2 * β) q (slice a X) (slice a Y))
    have ranks (X : Multipole d) (a) : (X.slice a).rank - q = X.rank - (q + 1) := by
      rw [rank_slice]
      --> ⊢ X.rank - 1 - q = X.rank - (q + 1)
      omega
    simp only [ranks] at slices
    --> slices : ∀ (a : Fin d), IsSymbol β (X.rank - (q + 1) + (Y.rank - (q + 1))) … …
    refine (IsSymbol.sum slices).congr rfl (fun k => (contract_succ ..).symm) fun x => ?_
    --> x : Point d  ⊢ ∑ i, wickSum (-2 * β) q (slice i X) (slice i Y) x = wickSum (-2 * β) (q + 1) X Y x
    simp only [wickSum, ranks, add_right_comm q 1, contract_succ, Finset.mul_sum]
    --> ⊢ ∑ i, ∑ x_1 ∈ range 3, ↑((X.rank - (q + 1)).choose x_1) * ↑((Y.rank - (q + 1)).choose x_1) * ↑x_1 ! * (-2 * β) ^ (X.rank - (q + 1) - x_1 + (Y.rank - (q + 1))) * contract (q + x_1) (slice i X) (slice i Y) x = ∑ x_1 ∈ range 3, ∑ i, ↑((X.rank - (q + 1)).choose x_1) * ↑((Y.rank - (q + 1)).choose x_1) * ↑x_1 ! * (-2 * β) ^ (X.rank - (q + 1) - x_1 + (Y.rank - (q + 1))) * contract (q + x_1) (slice i X) (slice i Y) x
    exact sum_comm

end Jellium.Multipole

end Multipole.Wick

section Multipole.Bochner

/-! # Bochner's inequality for particles that carry multipoles

Let each particle carry a list of multipoles, which may depend on the whole configuration. If an
invariant kernel between such lists is positive semidefinite in Fourier space, then its sum over all
ordered pairs of particles is nonnegative. -/

open MeasureTheory Real Finset
open scoped RealInnerProductSpace Nat

namespace Jellium.Multipole

variable {d : ℕ} {ι : Type*} [Fintype ι]

theorem exists_add {X Y : Multipole d} (h : X.rank = Y.rank) : ∃ S : Multipole d, S.rank = X.rank ∧
    ∀ q Z x, contract q S Z x = contract q X Z x + contract q Y Z x := by
  suffices ∃ S : Multipole d, S.rank = X.rank ∧ S.matrix = X.matrix + Y.matrix ∧
      ∀ x, S.value x = X.value x + Y.value x ∧ S.lower x = X.lower x + Y.lower x from
    this.imp fun S hS => ⟨hS.1, fun q Z x => by
      --> this : ∃ S, S.rank = X.rank ∧ S.matrix = X.matrix + Y.matrix ∧ ∀ (x : Point d), S.value x = X.value x + Y.value x ∧ S.lower x = X.lower x + Y.lower x
      --> S : Multipole d
      --> hS : S.rank = X.rank ∧ S.matrix = X.matrix + Y.matrix ∧ ∀ (x : Point d), S.value x = X.value x + Y.value x ∧ S.lower x = X.lower x + Y.lower x
      --> q : ℕ;  Z : Multipole d;  x : Point d
      rcases q with _ | _ | _ | q <;> simp [contract, hS, dotProduct, add_mul, sum_add_distrib]⟩
  match X, Y, h with
  --> s t : ℝ;  x✝ : (scalar s).rank = (scalar t).rank
  --> ⊢ ∃ S, S.rank = (scalar s).rank ∧ S.matrix = (scalar s).matrix + (scalar t).matrix ∧ ∀ (x : Point d), S.value x = (scalar s).value x + (scalar t).value x ∧ S.lower x = (scalar s).lower x + (scalar t).lower x
  | scalar s, scalar t, _ => exact ⟨scalar (s + t), by simp⟩
  --> u v : Point d;  x✝ : (vector u).rank = (vector v).rank
  --> ⊢ ∃ S, S.rank = (vector u).rank ∧ S.matrix = (vector u).matrix + (vector v).matrix ∧ ∀ (x : Point d), S.value x = (vector u).value x + (vector v).value x ∧ S.lower x = (vector u).lower x + (vector v).lower x
  | vector u, vector v, _ => exact ⟨vector (u + v), by simp⟩
  | tensor G hG _, tensor H hH _, _ =>
    --> G : Matrix (Fin d) (Fin d) ℝ;  hG : G.IsSymm;  traceless✝¹ : G.trace = 0
    --> H : Matrix (Fin d) (Fin d) ℝ;  hH : H.IsSymm;  traceless✝ : H.trace = 0
    --> x✝ : (tensor G hG traceless✝¹).rank = (tensor H hH traceless✝).rank
    --> ⊢ ∃ S, S.rank = (tensor G hG traceless✝¹).rank ∧ S.matrix = (tensor G hG traceless✝¹).matrix + (tensor H hH traceless✝).matrix ∧ ∀ (x : Point d), S.value x = (tensor G hG traceless✝¹).value x + (tensor H hH traceless✝).value x ∧ S.lower x = (tensor G hG traceless✝¹).lower x + (tensor H hH traceless✝).lower x
    exact ⟨tensor (G + H) (hG.add hH) (by simp [*]), by simp [Matrix.add_mulVec]⟩

/-- Multipoles of equal rank have linear combinations. -/
theorem exists_combination [Nonempty ι] {X : ι → Multipole d} {ℓ : ℕ} (h : ∀ i, (X i).rank = ℓ)
    (w : ι → ℝ) : ∃ S : Multipole d, S.rank = ℓ ∧
      ∀ q Z x, contract q S Z x = ∑ i, w i * contract q (X i) Z x := by
  have ne := univ_nonempty (α := ι)
  --> ne : univ.Nonempty
  generalize (univ : Finset ι) = s at *
  --> s : Finset ι;  ne : s.Nonempty
  --> ⊢ ∃ S, S.rank = ℓ ∧ ∀ (q : ℕ) (Z : Multipole d) (x : Point d), contract q S Z x = ∑ i ∈ s, w i * contract q (X i) Z x
  induction ne using Nonempty.cons_induction with
  --> i : ι
  --> ⊢ ∃ S, S.rank = ℓ ∧ ∀ (q : ℕ) (Z : Multipole d) (x : Point d), contract q S Z x = ∑ i ∈ {i}, w i * contract q (X i) Z x
  | singleton i => exact ⟨w i • X i, by simp [h]⟩
  | cons i s _ _ ih =>
    --> i : ι;  h✝ : i ∉ s
    --> ih : ∃ S, S.rank = ℓ ∧ ∀ (q : ℕ) (Z : Multipole d) (x : Point d), contract q S Z x = ∑ i ∈ s, w i * contract q (X i) Z x
    --> ⊢ ∃ S, S.rank = ℓ ∧ ∀ (q : ℕ) (Z : Multipole d) (x : Point d), contract q S Z x = ∑ i ∈ cons i s h✝, w i * contract q (X i) Z x
    obtain ⟨S, rank, hS⟩ := ih
    --> S : Multipole d;  rank : S.rank = ℓ
    --> hS : ∀ (q : ℕ) (Z : Multipole d) (x : Point d), contract q S Z x = ∑ i ∈ s, w i * contract q (X i) Z x
    simpa only [rank_smul, h, contract_smul_left, hS, sum_cons] using
      exists_add (X := w i • X i) (Y := S) (by simp [h, rank])

/-- The weight with which contraction `q` in Fourier space gives contraction `p` in space, between
ranks `ℓ` and `ℓ'` and for the Gaussian `exp (-β * ‖x‖ ^ 2)`. -/
noncomputable def wickCoeff (ℓ ℓ' q p : ℕ) (β : ℝ) : ℝ :=
  if q ≤ p ∧ p ≤ ℓ ∧ p ≤ ℓ' then (-1) ^ (ℓ' + p) * (ℓ - q).choose (p - q) * (ℓ' - q).choose (p - q)
    * (p - q)! * (2 * β) ^ (ℓ + ℓ' - q - p) else 0

/-- Wick's rule, with the phases that Bochner's inequality needs. -/
theorem integral_contract_mul_cos {β : ℝ} (hβ : 0 < β) (q : ℕ) (X Y : Multipole d) (x : Point d) :
    ∫ k, gaussianSpectrum d √β ‖k‖ * contract q X Y k * cos (⟪k, x⟫ + (Y.rank - X.rank) * (π / 2)) =
      exp (-β * ‖x‖ ^ 2) * ∑ p ∈ range 3, wickCoeff X.rank Y.rank q p β * contract p X Y x := by
  by_cases h : X.rank < q ∨ Y.rank < q
  --> h : X.rank < q ∨ Y.rank < q
  · have zero (p) : wickCoeff X.rank Y.rank q p β = 0 := ite_eq_right (by omega)
    simp [contract_eq_zero h, zero]
  --> h : ¬(X.rank < q ∨ Y.rank < q)
  obtain ⟨hX, hY⟩ : q ≤ X.rank ∧ q ≤ Y.rank := by omega
  have phase (θ : ℝ) : cos (θ + (Y.rank - X.rank) * (π / 2)) =
      cos (θ + (X.rank - q + (Y.rank - q) : ℕ) * (π / 2)) * (-1) ^ (X.rank - q) := by
    rw [mul_comm (cos _), ← cos_sub_nat_mul_pi]
    --> ⊢ cos (θ + (↑Y.rank - ↑X.rank) * (π / 2)) = cos (θ + ↑(X.rank - q + (Y.rank - q)) * (π / 2) - ↑(X.rank - q) * π)
    push_cast [hX, hY]
    --> ⊢ … = cos (θ + (↑X.rank - ↑q + (↑Y.rank - ↑q)) * (π / 2) - (↑X.rank - ↑q) * π)
    ring_nf
  simp only [phase, ← mul_assoc, integral_mul_const, (isSymbol_contract hβ q X Y).integral_eq,
    wickSum, sum_range_succ]
  have := X.rank_le_two
  --> this : X.rank ≤ 2  ⊢ (long)
  have := Y.rank_le_two
  --> this : Y.rank ≤ 2  ⊢ (long)
  interval_cases X.rank <;> interval_cases Y.rank <;> interval_cases q <;>
    simp [wickCoeff, -mul_eq_mul_left_iff] <;> ring

/-- Between the ranks `ℓ` and `ℓ'`, `K` is the Fourier transform of the invariant form `W`, once a
factor `i` is attached to each index. -/
structure IsTransform (ℓ ℓ' : ℕ) (K W : Multipole d → Multipole d → Point d → ℝ) : Prop where
  invariant (k : Point d) : ∃ w : ℕ → ℝ, ∀ X Y, W X Y k = ∑ q ∈ range 3, w q * contract q X Y k
  integrable ⦃X Y : Multipole d⦄ : X.rank = ℓ → Y.rank = ℓ' → Integrable (W X Y)
  eq ⦃X Y : Multipole d⦄ : X.rank = ℓ → Y.rank = ℓ' → ∀ x,
    K X Y x = (2 * √π)⁻¹ ^ d * ∫ k, W X Y k * cos (⟪k, x⟫ + (ℓ' - ℓ) * (π / 2))

theorem IsSymbol.integrable_gaussian {β : ℝ} {n : ℕ} {P F : Point d → ℝ} (h : IsSymbol β n P F)
    (hβ : 0 < β) : Integrable fun k => exp (-(1 / (4 * β)) * ‖k‖ ^ 2) / √β ^ d * P k := by
  simpa only [zero_mul, Real.exp_zero, one_mul, gaussianSpectrum_sqrt hβ, mul_assoc,
    integrable_const_mul_iff (Ne.isUnit (a := (2 * √π)⁻¹ ^ d) (by positivity))] using h.moments 0

/-- The transform of a contraction times a Gaussian. -/
theorem isTransform_contract {β : ℝ} (hβ : 0 < β) (ℓ ℓ' q : ℕ) : IsTransform (d := d) ℓ ℓ'
    (fun X Y x => exp (-β * ‖x‖ ^ 2) * ∑ p ∈ range 3, wickCoeff ℓ ℓ' q p β * contract p X Y x)
    fun X Y k => exp (-(1 / (4 * β)) * ‖k‖ ^ 2) / √β ^ d * contract q X Y k where
  invariant k := ⟨Pi.single q (exp (-(1 / (4 * β)) * ‖k‖ ^ 2) / √β ^ d), fun X Y => by
    --> ⊢ rexp (-(1 / (4 * β)) * ‖k‖ ^ 2) / √β ^ d * contract q X Y k = ∑ q_1 ∈ range 3, Pi.single q (rexp (-(1 / (4 * β)) * ‖k‖ ^ 2) / √β ^ d) q_1 * contract q_1 X Y k
    rcases q with _ | _ | _ | q <;> simp [sum_range_succ, contract]⟩
  integrable X Y _ _ := (isSymbol_contract hβ q X Y).integrable_gaussian hβ
  eq X Y hX hY x := by
    --> ⊢ rexp (-β * ‖x‖ ^ 2) * ∑ p ∈ range 3, wickCoeff ℓ ℓ' q p β * contract p X Y x = (2 * √π)⁻¹ ^ d * ∫ (k : Point d), rexp (-(1 / (4 * β)) * ‖k‖ ^ 2) / √β ^ d * contract q X Y k * cos (⟪k, x⟫ + (↑ℓ' - ↑ℓ) * (π / 2))
    rw [← hX, ← hY, ← integral_contract_mul_cos hβ, ← integral_const_mul]
    --> ⊢ ∫ (k : Point d), gaussianSpectrum d √β ‖k‖ * contract q X Y k * cos (⟪k, x⟫ + (↑Y.rank - ↑X.rank) * (π / 2)) = ∫ (a : Point d), (2 * √π)⁻¹ ^ d * (rexp (-(1 / (4 * β)) * ‖a‖ ^ 2) / √β ^ d * contract q X Y a * cos (⟪a, x⟫ + (↑Y.rank - ↑X.rank) * (π / 2)))
    simp only [gaussianSpectrum_sqrt hβ, mul_assoc]

/-- The transform of `‖k‖ ^ 2` times a Gaussian, between scalars. -/
theorem isTransform_laplacian {β : ℝ} (hβ : 0 < β) : IsTransform (d := d) 0 0
    (fun X Y x => (2 * d * β - 4 * β ^ 2 * ‖x‖ ^ 2) * exp (-β * ‖x‖ ^ 2) * contract 0 X Y x)
    fun X Y k => exp (-(1 / (4 * β)) * ‖k‖ ^ 2) / √β ^ d * ‖k‖ ^ 2 * contract 0 X Y k where
  invariant k := ⟨Pi.single 0 (exp (-(1 / (4 * β)) * ‖k‖ ^ 2) / √β ^ d * ‖k‖ ^ 2),
    by simp [sum_range_succ]⟩
  integrable
    | scalar s, scalar t, _, _ => ((isSymbol_norm_sq hβ).integrable_gaussian hβ).mul_const (s * t)
  eq
    | scalar s, scalar t, _, _, x => by
      --> ⊢ (2 * ↑d * β - 4 * β ^ 2 * ‖x‖ ^ 2) * rexp (-β * ‖x‖ ^ 2) * contract 0 (scalar s) (scalar t) x = (2 * √π)⁻¹ ^ d * ∫ (k : Point d), rexp (-(1 / (4 * β)) * ‖k‖ ^ 2) / √β ^ d * ‖k‖ ^ 2 * contract 0 (scalar s) (scalar t) k * cos (⟪k, x⟫ + (↑0 - ↑0) * (π / 2))
      rw [← neg_sub, neg_mul, ← (isSymbol_norm_sq hβ).integral_eq, ← integral_neg,
        ← integral_mul_const, ← integral_const_mul]
      --> ⊢ ∫ (a : Point d), -(gaussianSpectrum d √β ‖a‖ * ‖a‖ ^ 2 * cos (⟪a, x⟫ + ↑2 * (π / 2))) * contract 0 (scalar s) (scalar t) x = ∫ (a : Point d), (2 * √π)⁻¹ ^ d * (rexp (-(1 / (4 * β)) * ‖a‖ ^ 2) / √β ^ d * ‖a‖ ^ 2 * contract 0 (scalar s) (scalar t) a * cos (⟪a, x⟫ + (↑0 - ↑0) * (π / 2)))
      refine integral_congr_ae (.of_forall fun k => ?_)
      --> k : Point d  ⊢ (fun a => …) k = (fun a => …) k
      simp [gaussianSpectrum_sqrt hβ, mul_div_cancel₀]
      --> ⊢ ((√π)⁻¹ * 2⁻¹) ^ d * (rexp (-(β⁻¹ * 4⁻¹ * ‖k‖ ^ 2)) / √β ^ d) * ‖k‖ ^ 2 * cos ⟪k, x⟫ * (t * s) = ((√π)⁻¹ * 2⁻¹) ^ d * (rexp (-(β⁻¹ * 4⁻¹ * ‖k‖ ^ 2)) / √β ^ d * ‖k‖ ^ 2 * (t * s) * cos ⟪k, x⟫)
      ring

namespace IsTransform

variable {ℓ ℓ' : ℕ} {K W K' W' : Multipole d → Multipole d → Point d → ℝ}

theorem zero : IsTransform (d := d) ℓ ℓ' (fun _ _ _ => 0) fun _ _ _ => 0 :=
  ⟨fun _ => ⟨0, by simp⟩, by simp, by simp⟩

theorem add (h : IsTransform ℓ ℓ' K W) (h' : IsTransform ℓ ℓ' K' W') :
    IsTransform ℓ ℓ' (fun X Y x => K X Y x + K' X Y x) fun X Y k => W X Y k + W' X Y k where
  invariant k := by
    --> ⊢ ∃ w, ∀ (X Y : Multipole d), W X Y k + W' X Y k = ∑ q ∈ range 3, w q * contract q X Y k
    obtain ⟨w, hw⟩ := h.invariant k
    --> w : ℕ → ℝ;  hw : ∀ (X Y : Multipole d), W X Y k = ∑ q ∈ range 3, w q * contract q X Y k
    obtain ⟨w', hw'⟩ := h'.invariant k
    --> w' : ℕ → ℝ;  hw' : ∀ (X Y : Multipole d), W' X Y k = ∑ q ∈ range 3, w' q * contract q X Y k
    exact ⟨w + w', by simp [hw, hw', add_mul, sum_add_distrib]⟩
  integrable _ _ hX hY := (h.integrable hX hY).add (h'.integrable hX hY)
  eq X Y hX hY x := by
    --> ⊢ K X Y x + K' X Y x = (2 * √π)⁻¹ ^ d * ∫ (k : Point d), (W X Y k + W' X Y k) * cos (⟪k, x⟫ + (↑ℓ' - ↑ℓ) * (π / 2))
    simp only [h.eq hX hY, h'.eq hX hY, add_mul]
    --> ⊢ ((2 * √π)⁻¹ ^ d * ∫ (k : Point d), W X Y k * cos (⟪k, x⟫ + (↑ℓ' - ↑ℓ) * (π / 2))) + (2 * √π)⁻¹ ^ d * ∫ (k : Point d), W' X Y k * cos (⟪k, x⟫ + (↑ℓ' - ↑ℓ) * (π / 2)) = (2 * √π)⁻¹ ^ d * ∫ (k : Point d), W X Y k * cos (⟪k, x⟫ + (↑ℓ' - ↑ℓ) * (π / 2)) + W' X Y k * cos (⟪k, x⟫ + (↑ℓ' - ↑ℓ) * (π / 2))
    rw [integral_add (integrable_mul_cos_comp (h.integrable hX hY) (by fun_prop))
      (integrable_mul_cos_comp (h'.integrable hX hY) (by fun_prop)), mul_add]

theorem const_mul (h : IsTransform ℓ ℓ' K W) (c : ℝ) :
    IsTransform ℓ ℓ' (fun X Y x => c * K X Y x) fun X Y k => c * W X Y k where
  invariant k := (h.invariant k).elim fun w hw => ⟨c • w, by simp [hw, mul_sum, mul_assoc]⟩
  integrable _ _ hX hY := (h.integrable hX hY).const_mul c
  eq X Y hX hY x := by
    --> ⊢ c * K X Y x = (2 * √π)⁻¹ ^ d * ∫ (k : Point d), c * W X Y k * cos (⟪k, x⟫ + (↑ℓ' - ↑ℓ) * (π / 2))
    simp only [h.eq hX hY, mul_assoc, integral_const_mul]
    --> ⊢ c * ((2 * √π)⁻¹ ^ d * ∫ (k : Point d), W X Y k * cos (⟪k, x⟫ + (↑ℓ' - ↑ℓ) * (π / 2))) = (2 * √π)⁻¹ ^ d * (c * ∫ (a : Point d), W X Y a * cos (⟪a, x⟫ + (↑ℓ' - ↑ℓ) * (π / 2)))
    ring

protected theorem sum {τ : Type*} {s : Finset τ} {K W : τ → Multipole d → Multipole d → Point d → ℝ}
    (h : ∀ t ∈ s, IsTransform ℓ ℓ' (K t) (W t)) :
    IsTransform ℓ ℓ' (fun X Y x => ∑ t ∈ s, K t X Y x) fun X Y k => ∑ t ∈ s, W t X Y k := by
  induction s using cons_induction with
  --> h : ∀ t ∈ ∅, IsTransform ℓ ℓ' (K t) (W t)
  --> ⊢ IsTransform ℓ ℓ' (fun X Y x => ∑ t ∈ ∅, K t X Y x) fun X Y k => ∑ t ∈ ∅, W t X Y k
  | empty => exact zero
  | cons t s _ ih =>
    --> t : τ;  h✝ : t ∉ s
    --> ih : (∀ t ∈ s, IsTransform ℓ ℓ' (K t) (W t)) → IsTransform ℓ ℓ' (fun X Y x => ∑ t ∈ s, K t X Y x) fun X Y k => ∑ t ∈ s, W t X Y k
    --> h : ∀ t_1 ∈ cons t s h✝, IsTransform ℓ ℓ' (K t_1) (W t_1)
    --> ⊢ IsTransform ℓ ℓ' (fun X Y x => ∑ t ∈ cons t s h✝, K t X Y x) fun X Y k => ∑ t ∈ cons t s h✝, W t X Y k
    rw [forall_mem_cons] at h
    --> h : IsTransform ℓ ℓ' (K t) (W t) ∧ ∀ x ∈ s, IsTransform ℓ ℓ' (K x) (W x)
    simpa only [sum_cons] using h.1.add (ih h.2)

theorem bilinear (h : IsTransform ℓ ℓ' K W) {S T : Multipole d} {X Y : ι → Multipole d}
    {u v : ι → ℝ} (hS : ∀ q Z x, contract q S Z x = ∑ i, u i * contract q (X i) Z x)
    (hT : ∀ q Z x, contract q T Z x = ∑ i, v i * contract q (Y i) Z x) (k : Point d) :
    W S T k = ∑ p : ι × ι, W (X p.1) (Y p.2) k * (u p.1 * v p.2) := by
  obtain ⟨w, hw⟩ := h.invariant k
  --> w : ℕ → ℝ;  hw : ∀ (X Y : Multipole d), W X Y k = ∑ q ∈ range 3, w q * contract q X Y k
  simp only [hw, hS, sum_mul]
  --> ⊢ ∑ x ∈ range 3, w x * ∑ i, u i * contract x (X i) T k = ∑ x, ∑ i ∈ range 3, w i * contract i (X x.1) (Y x.2) k * (u x.1 * v x.2)
  refine (sum_comm.trans (sum_congr rfl fun q _ => ?_)).symm
  --> q : ℕ;  x✝ : q ∈ range 3
  --> ⊢ ∑ x, w q * contract q (X x.1) (Y x.2) k * (u x.1 * v x.2) = w q * ∑ i, u i * contract q (X i) T k
  simp only [contract_comm q (X _), hT, Fintype.sum_prod_type, mul_sum]
  --> ⊢ ∑ x, ∑ x_1, w q * contract q (Y x_1) (X x) k * (u x * v x_1) = ∑ x, ∑ i, w q * (u x * (v i * contract q (Y i) (X x) k))
  exact sum_congr rfl fun i _ => sum_congr rfl fun j _ => by ring

end IsTransform

/-- **Bochner's inequality.** At each `k`, we apply the positivity of `W` to the real and imaginary
parts of `∑ i, (-I) ^ ℓ * exp (I * ⟪k, x i⟫) • X i`. -/
theorem bochner {κ : Type*} {s : Finset κ} {ℓ : κ → ℕ}
    {K W : κ → κ → Multipole d → Multipole d → Point d → ℝ}
    (h : ∀ α ∈ s, ∀ α' ∈ s, IsTransform (ℓ α) (ℓ α') (K α α') (W α α'))
    (pos : ∀ (k : Point d) (Y : κ → Multipole d), (∀ α ∈ s, (Y α).rank = ℓ α) →
      0 ≤ ∑ α ∈ s, ∑ α' ∈ s, W α α' (Y α) (Y α') k)
    (x : ι → Point d) {X : ι → κ → Multipole d} (hX : ∀ i, ∀ α ∈ s, (X i α).rank = ℓ α) :
    0 ≤ ∑ i, ∑ j, ∑ α ∈ s, ∑ α' ∈ s, K α α' (X i α) (X j α') (x i - x j) := by
  cases isEmpty_or_nonempty ι
  --> h✝ : IsEmpty ι
  · simp
  --> h✝ : Nonempty ι
  have part (k) (w : ι → κ → ℝ) : 0 ≤ ∑ p : ι × ι, ∑ α ∈ s, ∑ α' ∈ s,
      W α α' (X p.1 α) (X p.2 α') k * (w p.1 α * w p.2 α') := by
    have : Nonempty (Multipole d) := ⟨scalar 0⟩
    choose! Y rank hY using fun α hα => exists_combination (hX · α hα) (w · α)
    --> Y : κ → Multipole d;  rank : ∀ α ∈ s, (Y α).rank = ℓ α
    --> hY : ∀ α ∈ s, ∀ (q : ℕ) (Z : Multipole d) (x : Point d), contract q (Y α) Z x = ∑ i, w i α * contract q (X i α) Z x
    simp only [sum_comm (s := (univ : Finset (ι × ι))) (t := s)]
    --> ⊢ 0 ≤ ∑ x ∈ s, ∑ y ∈ s, ∑ x_1, W x y (X x_1.1 x) (X x_1.2 y) k * (w x_1.1 x * w x_1.2 y)
    exact (pos k Y rank).trans_eq (sum_congr rfl fun α hα => sum_congr rfl fun α' hα' =>
      (h α hα α' hα').bilinear (hY α hα) (hY α' hα') k)
  let θ (k : Point d) (i α) := ⟪k, x i⟫ - ℓ α * (π / 2)
  let wave (t : (ι × ι) × κ × κ) (k) := W t.2.1 t.2.2 (X t.1.1 t.2.1) (X t.1.2 t.2.2) k *
    cos (θ k t.1.1 t.2.1 - θ k t.1.2 t.2.2)
  have total : 0 ≤ (2 * √π)⁻¹ ^ d * ∫ k, ∑ t ∈ univ ×ˢ s ×ˢ s, wave t k :=
    mul_nonneg (by positivity) <| integral_nonneg fun k => by
      --> k : Point d  ⊢ 0 k ≤ ∑ t ∈ univ ×ˢ s ×ˢ s, wave t k
      simpa only [wave, sum_product, cos_sub, mul_add, sum_add_distrib, Pi.zero_apply] using
        add_nonneg (part k fun i α => cos (θ k i α)) (part k fun i α => sin (θ k i α))
  rw [integral_finsetSum _ fun t ht => by
    --> t : (ι × ι) × κ × κ;  ht : t ∈ univ ×ˢ s ×ˢ s  ⊢ Integrable (wave t) volume
    obtain ⟨h₁, h₂⟩ := mem_product.1 (mem_product.1 ht).2
    --> h₁ : t.2.1 ∈ s;  h₂ : t.2.2 ∈ s
    exact integrable_mul_cos_comp ((h _ h₁ _ h₂).integrable (hX _ _ h₁) (hX _ _ h₂))
      (by fun_prop)] at total
  --> total : 0 ≤ (2 * √π)⁻¹ ^ d * ∑ i ∈ univ ×ˢ s ×ˢ s, ∫ (a : Point d), wave i a
  simp only [sum_product, mul_sum] at total
  --> total : 0 ≤ ∑ x, ∑ x_1 ∈ s, ∑ i ∈ s, (2 * √π)⁻¹ ^ d * ∫ (a : Point d), wave (x, x_1, i) a
  rw [← Fintype.sum_prod_type']
  --> ⊢ 0 ≤ ∑ x_1, ∑ α ∈ s, ∑ α' ∈ s, K α α' (X x_1.1 α) (X x_1.2 α') (x x_1.1 - x x_1.2)
  refine total.trans_eq (sum_congr rfl fun p _ => sum_congr rfl fun α hα =>
    sum_congr rfl fun α' hα' => ?_)
  --> p : ι × ι;  x✝ : p ∈ univ;  α : κ;  hα : α ∈ s;  α' : κ;  hα' : α' ∈ s
  --> ⊢ (2 * √π)⁻¹ ^ d * ∫ (a : Point d), wave (p, α, α') a = K α α' (X p.1 α) (X p.2 α') (x p.1 - x p.2)
  simp only [(h α hα α' hα').eq (hX _ α hα) (hX _ α' hα'), wave, θ, inner_sub_right]
  --> ⊢ (2 * √π)⁻¹ ^ d * ∫ (a : Point d), W α α' (X p.1 α) (X p.2 α') a * cos (⟪a, x p.1⟫ - ↑(ℓ α) * (π / 2) - (⟪a, x p.2⟫ - ↑(ℓ α') * (π / 2))) = (2 * √π)⁻¹ ^ d * ∫ (k : Point d), W α α' (X p.1 α) (X p.2 α') k * cos (⟪k, x p.1⟫ - ⟪k, x p.2⟫ + (↑(ℓ α') - ↑(ℓ α)) * (π / 2))
  congr! 5
  --> x✝ : Point d
  --> ⊢ ⟪x✝, x p.1⟫ - ↑(ℓ α) * (π / 2) - (⟪x✝, x p.2⟫ - ↑(ℓ α') * (π / 2)) = ⟪x✝, x p.1⟫ - ⟪x✝, x p.2⟫ + (↑(ℓ α') - ↑(ℓ α)) * (π / 2)
  ring

end Jellium.Multipole

end Multipole.Bochner

section Marks.Costless

/-! # Observables that cost nothing

Think of a state `ψ` as a random configuration `x`, with the law `ψ ^ 2`, in which the particles
have the velocities `v = ∇ψ / ψ`. The kinetic energy is the mean of `‖v‖ ^ 2 / 2`, and integration
by parts shows that `⟪F, v⟫ + div F / 2` has mean zero for every field `F`. So we may add it, or
anything smaller, to the energy, and then minimise over `x` and `v` as if they were independent
classical variables. This is Barta's inequality, in a form that is linear in `F`. -/

open Finset Matrix MeasureTheory

namespace Jellium

section Slope

variable {E : Type*} [NormedAddCommGroup E] [NormedSpace ℝ E] {u : E} {f f' g g' : E → ℝ}

/-- `f` is continuously differentiable, and its derivative along `u` is `f'`. -/
structure HasSlope (u : E) (f f' : E → ℝ) : Prop where
  contDiff : ContDiff ℝ 1 f
  deriv (x : E) : HasDerivAt (fun τ : ℝ => f (x + τ • u)) (f' x) 0

namespace HasSlope

theorem congr (h : HasSlope u f f') (eq : ∀ x, f' x = g' x) : HasSlope u f g' :=
  funext eq ▸ h

theorem const (u : E) (c : ℝ) : HasSlope u (fun _ => c) fun _ => 0 :=
  ⟨contDiff_const, fun _ => hasDerivAt_const _ _⟩

theorem linear (u : E) (L : E →L[ℝ] ℝ) : HasSlope u L fun _ => L u :=
  ⟨L.contDiff, fun _ => L.hasFDerivAt.hasLineDerivAt u⟩

theorem add (hf : HasSlope u f f') (hg : HasSlope u g g') :
    HasSlope u (fun x => f x + g x) fun x => f' x + g' x :=
  ⟨hf.contDiff.add hg.contDiff, fun x => (hf.deriv x).add (hg.deriv x)⟩

theorem mul (hf : HasSlope u f f') (hg : HasSlope u g g') :
    HasSlope u (fun x => f x * g x) fun x => f' x * g x + f x * g' x :=
  ⟨hf.contDiff.mul hg.contDiff, fun x => by simpa using (hf.deriv x).fun_mul (hg.deriv x)⟩

protected theorem sum {ι : Type*} {s : Finset ι} {f f' : ι → E → ℝ}
    (h : ∀ i ∈ s, HasSlope u (f i) (f' i)) :
    HasSlope u (fun x => ∑ i ∈ s, f i x) fun x => ∑ i ∈ s, f' i x :=
  ⟨.sum fun i hi => (h i hi).contDiff, fun x => .fun_sum fun i hi => (h i hi).deriv x⟩

/-- The slope of a power of a screening factor. -/
theorem inv_pow (hf : HasSlope u f f') (ne : ∀ x, f x ≠ 0) (a : ℕ) :
    HasSlope u (fun x => (f x)⁻¹ ^ a) fun x => -a * (f x)⁻¹ ^ (a + 1) * f' x := by
  have inv : HasSlope u (fun x => (f x)⁻¹) fun x => -f' x / f x ^ 2 :=
    ⟨hf.contDiff.inv ne, fun x => by simpa using (hf.deriv x).fun_inv (ne _)⟩
  induction a with
  --> ⊢ HasSlope u (fun x => (f x)⁻¹ ^ 0) fun x => -↑0 * (f x)⁻¹ ^ (0 + 1) * f' x
  | zero => simpa using const u 1
  --> ih : HasSlope u (fun x => (f x)⁻¹ ^ a) fun x => -↑a * (f x)⁻¹ ^ (a + 1) * f' x
  --> ⊢ HasSlope u (fun x => (f x)⁻¹ ^ (a + 1)) fun x => -↑(a + 1) * (f x)⁻¹ ^ (a + 1 + 1) * f' x
  | succ a ih => exact (ih.mul inv).congr fun x => by push_cast; /-> x : E  ⊢ -↑a * (f x)⁻¹ ^ (a + 1) * f' x * (f x)⁻¹ + (f x)⁻¹ ^ a * (-f' x / f x ^ 2) = -(↑a + 1) * (f x)⁻¹ ^ (a + 1 + 1) * f' x -/ ring

/-- The chain rule, for a linear map that takes the direction `w` to a multiple of `u`. -/
theorem comp_linear {G : Type*} [NormedAddCommGroup G] [NormedSpace ℝ G] (hf : HasSlope u f f')
    (L : G →L[ℝ] E) {w : G} {c : ℝ} (eq : L w = c • u) :
    HasSlope w (fun x => f (L x)) fun x => f' (L x) * c :=
  ⟨hf.contDiff.comp L.contDiff, fun x => by
    --> ⊢ HasDerivAt (fun τ => f (L (x + τ • w))) (f' (L x) * c) 0
    simpa [eq, Function.comp_def, smul_smul] using
      (hf.deriv (L x)).comp_of_eq 0 (hasDerivAt_mul_const c) (zero_mul c).symm⟩

end HasSlope

end Slope

variable {d N : ℕ} {g g' : Config d N → Config d N → ℝ}

/-- The function `g x v` of positions and velocities is at most `⟪F, v⟫ + div F / 2` for some field
`F`, so its mean is at most zero in every state. -/
def IsCostless (g : Config d N → Config d N → ℝ) : Prop :=
  ∃ F F' : Fin N → Fin d → Config d N → ℝ, (∀ i k, HasSlope (axisMove i k) (F i k) (F' i k)) ∧
    ∀ x v, g x v ≤ ∑ i, ∑ k, (F i k x * v i k + F' i k x / 2)

namespace IsCostless

theorem of_nonpos (h : ∀ x v, g x v ≤ 0) : IsCostless g :=
  ⟨_, _, fun _ _ => .const _ 0, by simpa using h⟩

theorem mono (h : IsCostless g) (le : ∀ x v, g' x v ≤ g x v) : IsCostless g' :=
  let ⟨F, F', slope, h⟩ := h
  ⟨F, F', slope, fun x v => (le x v).trans (h x v)⟩

theorem add (h : IsCostless g) (h' : IsCostless g') : IsCostless fun x v => g x v + g' x v := by
  obtain ⟨F, F', hF, h⟩ := h
  --> F F' : Fin N → Fin d → Config d N → ℝ
  --> hF : ∀ (i : Fin N) (k : Fin d), HasSlope (axisMove i k) (F i k) (F' i k)
  --> h : ∀ (x v : Config d N), g x v ≤ ∑ i, ∑ k, (F i k x * (v i).ofLp k + F' i k x / 2)
  obtain ⟨G, G', hG, h'⟩ := h'
  --> G G' : Fin N → Fin d → Config d N → ℝ
  --> hG : ∀ (i : Fin N) (k : Fin d), HasSlope (axisMove i k) (G i k) (G' i k)
  --> h' : ∀ (x v : Config d N), g' x v ≤ ∑ i, ∑ k, (G i k x * (v i).ofLp k + G' i k x / 2)
  refine ⟨_, _, fun i k => (hF i k).add (hG i k), fun x v => ?_⟩
  --> x v : Config d N
  --> ⊢ (fun x v => g x v + g' x v) x v ≤ ∑ i, ∑ k, ((F i k x + G i k x) * (v i).ofLp k + (F' i k x + G' i k x) / 2)
  refine (add_le_add (h x v) (h' x v)).trans_eq ?_
  --> ⊢ ∑ i, ∑ k, (F i k x * (v i).ofLp k + F' i k x / 2) + ∑ i, ∑ k, (G i k x * (v i).ofLp k + G' i k x / 2) = …
  simp only [← sum_add_distrib, add_mul, add_div, add_add_add_comm]

protected theorem sum {ι : Type*} {s : Finset ι} {g : ι → Config d N → Config d N → ℝ}
    (h : ∀ i ∈ s, IsCostless (g i)) : IsCostless fun x v => ∑ i ∈ s, g i x v :=
  (sum_induction g IsCostless (fun _ _ => add) (of_nonpos fun _ _ => le_rfl) h).mono (by simp)

/-- **Barta's inequality, in linear form.** The worst velocity is `v = -F`. -/
theorem le_meanEnergy (h : IsCostless g) (hd : 2 ≤ d) {V ψ : Config d N → ℝ} {E : ℝ}
    (hV : LocallyIntegrable V) (le : ∀ x v, E ≤ ∑ i, ‖v i‖ ^ 2 / 2 + V x + g x v)
    (hψ : ContDiff ℝ (⊤ : ℕ∞) ψ) (hc : HasCompactSupport ψ) (norm : ∫ x, ψ x ^ 2 = 1) :
    E ≤ meanEnergy V ψ := by
  obtain ⟨F, F', slope, h⟩ := h
  --> F F' : Fin N → Fin d → Config d N → ℝ
  --> slope : ∀ (i : Fin N) (k : Fin d), HasSlope (axisMove i k) (F i k) (F' i k)
  --> h : ∀ (x v : Config d N), g x v ≤ ∑ i, ∑ k, (F i k x * (v i).ofLp k + F' i k x / 2)
  let G (x : Config d N) : Config d N := fun i => .toLp 2 fun k => F i k x
  have cont : Continuous G := by have := fun i k => (slope i k).contDiff.continuous; /-> this : ∀ (i : Fin N) (k : Fin d), Continuous (F i k) -/ fun_prop
  refine barta_of_locallyLipschitzOn (F := G) hd hV (fun R => ?_)
    (fun i k => (slope i k).contDiff.locallyLipschitz.locallyLipschitzOn) (.of_forall fun x => ?_)
    hψ hc norm
  --> R : ℝ  ⊢ ∃ C, ∀ (x : Config d N), Function.Injective x → ‖x‖ ≤ R → ∀ (i : Fin N), ‖G x i‖ ≤ C
  · obtain ⟨C, hC⟩ := (isCompact_closedBall 0 R).exists_bound_of_continuousOn cont.continuousOn
    --> C : ℝ;  hC : ∀ x ∈ Metric.closedBall 0 R, ‖G x‖ ≤ C
    exact ⟨C, fun x _ hx i => (norm_le_pi_norm _ i).trans (hC x (by simpa))⟩
  --> x : Config d N
  --> ⊢ E ≤ V x + (∑ i, ∑ k, lineDeriv ℝ (fun x => (G x i).ofLp k) x (axisMove i k)) / 2 - (∑ i, ‖G x i‖ ^ 2) / 2
  have deriv (i k) : lineDeriv ℝ (G · i k) x (axisMove i k) = F' i k x :=
    ((slope i k).deriv x).deriv
  have square (i) : ∑ k, F i k x * (-G x) i k = -‖G x i‖ ^ 2 := by
    rw [EuclideanSpace.real_norm_sq_eq]
    --> ⊢ ∑ k, F i k x * ((-G x) i).ofLp k = -∑ i_1, (G x i).ofLp i_1 ^ 2
    simp [G, sq]
  have bound := (le x (-G x)).trans (add_le_add le_rfl (h x (-G x)))
  --> bound : E ≤ ∑ i, ‖(-G x) i‖ ^ 2 / 2 + V x + ∑ i, ∑ k, (F i k x * ((-G x) i).ofLp k + F' i k x / 2)
  simp only [sum_add_distrib, square] at bound
  --> bound : E ≤ ∑ i, ‖(-G x) i‖ ^ 2 / 2 + V x + (∑ x_1, -‖G x x_1‖ ^ 2 + ∑ x_1, ∑ x_2, F' x_1 x_2 x / 2)
  simp only [deriv, Pi.neg_apply, norm_neg, ← sum_div, sum_neg_distrib] at bound ⊢
  --> bound : E ≤ (∑ i, ‖G x i‖ ^ 2) / 2 + V x + (-∑ x_1, ‖G x x_1‖ ^ 2 + (∑ i, ∑ i_1, F' i i_1 x) / 2)
  --> ⊢ E ≤ V x + (∑ x_1, ∑ x_2, F' x_1 x_2 x) / 2 - (∑ i, ‖G x i‖ ^ 2) / 2
  linarith

end IsCostless

/-- As particle `i` moves, the vector `f` has the divergence `D`. -/
def HasParticleDivergence (i : Fin N) (f : Config d N → Fin d → ℝ) (D : Config d N → ℝ) : Prop :=
  ∃ f' : Fin d → Config d N → ℝ, (∀ k, HasSlope (axisMove i k) (f · k) (f' k)) ∧
    ∀ x, ∑ k, f' k x = D x

namespace HasParticleDivergence

variable {i : Fin N} {f w' : Config d N → Fin d → ℝ} {D D' w : Config d N → ℝ}

theorem congr (h : HasParticleDivergence i f D) (eq : ∀ x, D x = D' x) :
    HasParticleDivergence i f D' :=
  funext eq ▸ h

/-- The product rule, for a scalar `w` with the gradient `w'`. -/
theorem smul (h : HasParticleDivergence i f D) (hw : ∀ k, HasSlope (axisMove i k) w (w' · k)) :
    HasParticleDivergence i (fun x => w x • f x) fun x => w' x ⬝ᵥ f x + w x * D x := by
  obtain ⟨f', slope, eq⟩ := h
  --> f' : Fin d → Config d N → ℝ;  slope : ∀ (k : Fin d), HasSlope (axisMove i k) (fun x => f x k) (f' k)
  --> eq : ∀ (x : Config d N), ∑ k, f' k x = D x
  exact ⟨_, fun k => (hw k).mul (slope k), fun x => by
    --> x : Config d N  ⊢ ∑ k, (w' x k * f x k + w x * f' k x) = (fun x => w' x ⬝ᵥ f x + w x * D x) x
    simp only [sum_add_distrib, ← mul_sum, eq, dotProduct]⟩

/-- Integration by parts in the position of one particle. -/
theorem isCostless (h : HasParticleDivergence i f D) :
    IsCostless fun x v => v i ⬝ᵥ f x + D x / 2 := by
  obtain ⟨f', slope, eq⟩ := h
  --> f' : Fin d → Config d N → ℝ;  slope : ∀ (k : Fin d), HasSlope (axisMove i k) (fun x => f x k) (f' k)
  --> eq : ∀ (x : Config d N), ∑ k, f' k x = D x
  refine ⟨fun j k x => if j = i then f x k else 0, fun j k x => if j = i then f' k x else 0,
    fun j k => ?_, fun x v => ?_⟩
  --> j : Fin N;  k : Fin d
  --> ⊢ HasSlope (axisMove j k) ((fun j k x => if j = i then f x k else 0) j k) ((fun j k x => if j = i then f' k x else 0) j k)
  · by_cases hj : j = i <;> simp only [hj, ↓reduceIte, slope, HasSlope.const]
  --> x v : Config d N
  --> ⊢ (fun x v => (v i).ofLp ⬝ᵥ f x + D x / 2) x v ≤ ∑ i_1, ∑ k, ((fun j k x => if j = i then f x k else 0) i_1 k x * (v i_1).ofLp k + (fun j k x => if j = i then f' k x else 0) i_1 k x / 2)
  · simp [sum_add_distrib, ← sum_div, eq, dotProduct, mul_comm]

end HasParticleDivergence

end Jellium

end Marks.Costless

section Marks.Jets

/-! # The jet of a potential at a particle

The other particles make a potential `∑ j, Φ (‖x i - x j‖ ^ 2)` at particle `i`. Its Laplacian,
gradient and traceless Hessian are multipoles of rank 0, 1 and 2. When `i` moves, its own gradient
changes by its Hessian, while the jet at `j` changes only through the bond between them. So fields
made of these have divergences that involve just two particles and their jets. -/

open Finset Matrix

namespace Jellium.Marks

open Multipole

variable {d N : ℕ} {i j : Fin N}

/-- A smooth function of the squared distance. `Φ n` is its `n`-th derivative. -/
structure Profile where
  /-- The function and its derivatives. -/
  toFun : ℕ → ℝ → ℝ
  hasDerivAt (n : ℕ) (s : ℝ) : HasDerivAt (toFun n) (toFun (n + 1) s) s

instance : CoeFun Profile fun _ => ℕ → ℝ → ℝ := ⟨Profile.toFun⟩

/-- A sum of Gaussians. -/
noncomputable def Profile.gaussians (M : ℕ) (rate c : ℕ → ℝ) : Profile where
  toFun n s := ∑ m ∈ range M, c m * (-rate m) ^ n * Real.exp (-rate m * s)
  hasDerivAt n s := .fun_sum fun m _ =>
    ((hasDerivAt_const_mul (-rate m)).exp.const_mul _).congr_deriv (by ring)

theorem Profile.contDiff (Φ : Profile) (n : ℕ) : ContDiff ℝ 1 (Φ n) := by
  have diff (n) : Differentiable ℝ (Φ n) := fun s => (Φ.hasDerivAt n s).differentiableAt
  exact contDiff_one_iff_deriv.2 ⟨diff n, deriv_eq (Φ.hasDerivAt n) ▸ (diff _).continuous⟩

theorem dot_self (z : Point d) : z ⬝ᵥ z = ‖z‖ ^ 2 := by
  rw [← inner_eq_dot, real_inner_self_eq_norm_sq]

theorem hasSlope_coordinate (k l : Fin d) :
    HasSlope (EuclideanSpace.single k 1) (fun z : Point d => z l) fun _ => if l = k then 1 else 0 :=
  (HasSlope.linear _ (EuclideanSpace.proj l)).congr (by simp)

theorem hasSlope_norm_sq (k : Fin d) :
    HasSlope (EuclideanSpace.single k 1) (fun z : Point d => ‖z‖ ^ 2) fun z => 2 * z k := by
  simp only [← dot_self]
  --> ⊢ HasSlope (EuclideanSpace.single k 1) (fun z => z.ofLp ⬝ᵥ z.ofLp) fun z => 2 * z.ofLp k
  exact (HasSlope.sum fun l _ => (hasSlope_coordinate k l).mul (hasSlope_coordinate k l)).congr
    (by simp [sum_add_distrib, two_mul])

theorem Profile.hasSlope (Φ : Profile) (n : ℕ) (k : Fin d) :
    HasSlope (EuclideanSpace.single k 1) (fun z : Point d => Φ n (‖z‖ ^ 2))
      fun z => 2 * Φ (n + 1) (‖z‖ ^ 2) * z k :=
  ⟨(Φ.contDiff n).comp (contDiff_norm_sq ℝ), fun z => ((Φ.hasDerivAt n _).comp 0
    ((hasSlope_norm_sq k).deriv z)).congr_deriv (by simp [mul_left_comm, mul_assoc])⟩

/-- The sum of `f` over the separations of particle `i` from the others. -/
noncomputable def overOthers {M : Type*} [AddCommMonoid M] (f : Point d → M) (x : Config d N)
    (i : Fin N) : M :=
  ∑ j ∈ {i}ᶜ, f (x i - x j)

section

variable {k : Fin d} {f f' : Point d → ℝ} (h : HasSlope (EuclideanSpace.single k 1) f f')
include h

theorem hasSlope_separation (i a b : Fin N) :
    HasSlope (axisMove i k) (fun x => f (x a - x b))
      fun x => f' (x a - x b) * ((if a = i then 1 else 0) - if b = i then 1 else 0) :=
  h.comp_linear (.proj a - .proj (φ := fun _ => Point d) b) (by simp [Pi.single_apply, sub_smul])

theorem hasSlope_bond (ne : j ≠ i) :
    HasSlope (axisMove i k) (fun x => f (x i - x j)) fun x => f' (x i - x j) := by
  simpa [ne] using hasSlope_separation h i i j

/-- Moving a particle changes every term of its own sum. -/
theorem hasSlope_overOthers_self (i : Fin N) :
    HasSlope (axisMove i k) (overOthers f · i) (overOthers f' · i) :=
  .sum fun _ hj => hasSlope_bond h (by simpa using hj)

/-- Moving a particle changes just one term of another's sum. -/
theorem hasSlope_overOthers (ne : j ≠ i) :
    HasSlope (axisMove i k) (overOthers f · j) fun x => -f' (-(x i - x j)) :=
  (HasSlope.sum fun b _ => hasSlope_separation h i j b).congr (by simp [ne, ne.symm])

end

/-- The matrices that commute with the rotations about `z`. -/
noncomputable def axial (a b : ℝ) (z : Point d) : Matrix (Fin d) (Fin d) ℝ :=
  a • vecMulVec z z + b • 1

theorem axial_apply (a b : ℝ) (z : Point d) (k l : Fin d) :
    axial a b z k l = a * (z k * z l) + b * if l = k then 1 else 0 := by
  simp [axial, vecMulVec, one_apply, eq_comm]

theorem axial_quadratic (a b : ℝ) (y z : Point d) :
    axial a b y *ᵥ z ⬝ᵥ z = a * (y ⬝ᵥ z) ^ 2 + b * ‖z‖ ^ 2 := by
  simp [axial, add_mulVec, smul_mulVec, vecMulVec_mulVec, dot_self, sq]

theorem trace_axial (a b : ℝ) (z : Point d) : (axial a b z).trace = a * ‖z‖ ^ 2 + b * d := by
  simp [axial, dot_self]

/-- The multipole moment of rank `ℓ` of the other particles about particle `i`, with weights `φ`. -/
noncomputable def moment (ℓ : ℕ) (φ : ℝ → ℝ) (x : Config d N) (i : Fin N) : Multipole d :=
  match ℓ with
  | 0 => scalar (overOthers (fun z => φ (‖z‖ ^ 2)) x i)
  | 1 => vector (.toLp 2 fun l => overOthers (fun z => φ (‖z‖ ^ 2) * z l) x i)
  | _ + 2 => tensor (overOthers (fun z => φ (‖z‖ ^ 2) • axial 1 (-1 / d * ‖z‖ ^ 2) z) x i)
      (by simp [Matrix.IsSymm, overOthers, axial, transpose_sum])
      (by obtain rfl | hd := eq_or_ne d 0 <;> simp [overOthers, trace_axial, mul_right_comm, *])

theorem rank_moment {ℓ : ℕ} (h : ℓ < 3) (φ : ℝ → ℝ) (x : Config d N) (i : Fin N) :
    (moment ℓ φ x i).rank = ℓ := by
  interval_cases ℓ <;> rfl

/-- The product of any multipole with a moment is a sum over the other particles. -/
theorem contract_moment (X : Multipole d) (φ : ℝ → ℝ) (x : Config d N) (i : Fin N) :
    contract X.rank X (moment X.rank φ x i) 0 =
      overOthers (fun z => φ (‖z‖ ^ 2) * X.value z) x i := by
  cases X with
  --> s : ℝ
  --> ⊢ contract (Multipole.scalar s).rank (Multipole.scalar s) (moment (Multipole.scalar s).rank φ x i) 0 = overOthers (fun z => φ (‖z‖ ^ 2) * (Multipole.scalar s).value z) x i
  | scalar s => simp [moment, overOthers, mul_sum, mul_comm]
  | vector v =>
    --> v : Point d
    --> ⊢ contract (vector v).rank (vector v) (moment (vector v).rank φ x i) 0 = overOthers (fun z => φ (‖z‖ ^ 2) * (vector v).value z) x i
    simp only [Multipole.rank, moment, contract, lower, value, overOthers, dotProduct, mul_sum]
    --> ⊢ ∑ i_1, ∑ i_2 ∈ {i}ᶜ, v.ofLp i_1 * (φ (‖x i - x i_2‖ ^ 2) * (x i - x i_2).ofLp i_1) = ∑ x_1 ∈ {i}ᶜ, ∑ i_1, φ (‖x i - x x_1‖ ^ 2) * (v.ofLp i_1 * (x i - x x_1).ofLp i_1)
    exact sum_comm.trans (by simp only [mul_left_comm])
  | tensor H symm traceless =>
    --> H : Matrix (Fin d) (Fin d) ℝ;  symm : H.IsSymm;  traceless : H.trace = 0
    --> ⊢ contract (tensor H symm traceless).rank (tensor H symm traceless) (moment (tensor H symm traceless).rank φ x i) 0 = overOthers (fun z => φ (‖z‖ ^ 2) * (tensor H symm traceless).value z) x i
    have full (K : Matrix (Fin d) (Fin d) ℝ) : ∑ a, H a ⬝ᵥ K a = (H * Kᵀ).trace := rfl
    simp [-WithLp.ofLp_sub, moment, contract, full, overOthers, transpose_sum, mul_sum, mul_add,
      axial, traceless, mul_vecMulVec]

/-- The weights that make the moments of rank 0, 1 and 2 into the Laplacian over `d`, the gradient
and the traceless Hessian of the potential. -/
noncomputable def Profile.weight (Φ : Profile) (d ℓ : ℕ) : Profile where
  toFun n s :=
    if ℓ = 0 then (2 + 4 * n / d) * Φ (n + 1) s + 4 / d * s * Φ (n + 2) s else 2 ^ ℓ * Φ (ℓ + n) s
  hasDerivAt n s := by
    --> ⊢ HasDerivAt (fun s => if ℓ = 0 then (2 + 4 * ↑n / ↑d) * Φ.toFun (n + 1) s + 4 / ↑d * s * Φ.toFun (n + 2) s else 2 ^ ℓ * Φ.toFun (ℓ + n) s) (if ℓ = 0 then (2 + 4 * ↑(n + 1) / ↑d) * Φ.toFun (n + 1 + 1) s + 4 / ↑d * s * Φ.toFun (n + 1 + 2) s else 2 ^ ℓ * Φ.toFun (ℓ + (n + 1)) s) s
    split_ifs
    --> h✝ : ℓ = 0  ⊢ HasDerivAt (fun s => …) (… + 4 / ↑d * s * Φ.toFun (n + 1 + 2) s) s
    · exact (((Φ.hasDerivAt _ s).const_mul _).add
        ((hasDerivAt_const_mul _).mul (Φ.hasDerivAt _ s))).congr_deriv (by push_cast; /-> ⊢ (2 + 4 * ↑n / ↑d) * Φ.toFun (n + 1 + 1) s + (4 / ↑d * Φ.toFun (n + 2) s + 4 / ↑d * s * Φ.toFun (n + 2 + 1) s) = (2 + 4 * (↑n + 1) / ↑d) * Φ.toFun (n + 1 + 1) s + 4 / ↑d * s * Φ.toFun (n + 1 + 2) s -/ ring)
    --> h✝ : ¬ℓ = 0  ⊢ HasDerivAt (fun s => 2 ^ ℓ * Φ.toFun (ℓ + n) s) (2 ^ ℓ * Φ.toFun (ℓ + (n + 1)) s) s
    · exact (Φ.hasDerivAt _ s).const_mul _

/-- The part of rank `ℓ` of the potential's jet at particle `i`. -/
noncomputable def Profile.jet (Φ : Profile) (ℓ : ℕ) (x : Config d N) (i : Fin N) : Multipole d :=
  moment ℓ (Φ.weight d ℓ 0) x i

/-- The two ways, `q = 0` and `q = 1`, to make a vector from a multipole and a bond `z`. -/
noncomputable def carrier (q : ℕ) (X : Multipole d) (z : Point d) : Fin d → ℝ :=
  if q = 0 then X.value z • z else X.lower z

theorem dot_carrier {q : ℕ} (hq : q < 2) (u z : Point d) (X : Multipole d) :
    u ⬝ᵥ carrier q X z = contract q (vector u) X z := by
  interval_cases q <;> simp [carrier, contract, mul_comm]

theorem bond_dot_carrier {q : ℕ} {X : Multipole d} (hq : q < 2) (le : q ≤ X.rank) (z : Point d) :
    z ⬝ᵥ carrier q X z = (‖z‖ ^ 2) ^ (1 - q) * X.value z := by
  interval_cases q
  --> hq : 0 < 2;  le : 0 ≤ X.rank  ⊢ z.ofLp ⬝ᵥ carrier 0 X z = (‖z‖ ^ 2) ^ (1 - 0) * X.value z
  · simp [carrier, dot_self, mul_comm]
  --> hq : 1 < 2;  le : 1 ≤ X.rank  ⊢ z.ofLp ⬝ᵥ carrier 1 X z = (‖z‖ ^ 2) ^ (1 - 1) * X.value z
  · cases X <;> simp [carrier, dotProduct_comm] at le ⊢

theorem carrier_smul (q : ℕ) (c : ℝ) (X : Multipole d) (z : Point d) :
    carrier q (c • X) z = c • carrier q X z := by
  simp [carrier, mul_smul]

theorem hasDivergence_bond (ne : j ≠ i) :
    HasParticleDivergence i (fun x : Config d N => x i - x j) fun _ => d :=
  ⟨_, fun k => hasSlope_bond (hasSlope_coordinate k k) ne, by simp⟩

/-- The divergence of the carrier of a vector `g` with the Jacobian `J`. -/
theorem hasDivergence_carrier {g : Config d N → Fin d → ℝ}
    (J : Config d N → Matrix (Fin d) (Fin d) ℝ)
    (h : ∀ k l, HasSlope (axisMove i k) (g · l) (J · k l)) (ne : j ≠ i) (q : ℕ) :
    HasParticleDivergence i (fun x => carrier q (vector (.toLp 2 (g x))) (x i - x j)) fun x =>
      if q = 0 then (d + 1) * (g x ⬝ᵥ ⇑(x i - x j)) + J x *ᵥ ⇑(x i - x j) ⬝ᵥ ⇑(x i - x j)
      else (J x).trace := by
  by_cases hq : q = 0 <;> simp only [carrier, hq, ↓reduceIte]
  --> hq : q = 0
  --> ⊢ HasParticleDivergence i (fun x => (vector (WithLp.toLp 2 (g x))).value (x i - x j) • (x i - x j).ofLp) fun x => …
  · have slope (k) : HasSlope (axisMove i k) (fun x => g x ⬝ᵥ ⇑(x i - x j))
        fun x => (J x *ᵥ ⇑(x i - x j) + g x) k :=
      (HasSlope.sum fun l _ => (h k l).mul (hasSlope_bond (hasSlope_coordinate k l) ne)).congr
        (by simp [sum_add_distrib, mulVec, dotProduct])
    exact ((hasDivergence_bond ne).smul slope).congr fun x => by rw [add_dotProduct]; simp; /-> x : Config d N  ⊢ J x *ᵥ ((x i).ofLp - (x j).ofLp) ⬝ᵥ (x i).ofLp - J x *ᵥ ((x i).ofLp - (x j).ofLp) ⬝ᵥ (x j).ofLp + (g x ⬝ᵥ (x i).ofLp - g x ⬝ᵥ (x j).ofLp) + (g x ⬝ᵥ (x i).ofLp - g x ⬝ᵥ (x j).ofLp) * ↑d = (↑d + 1) * (g x ⬝ᵥ (x i).ofLp - g x ⬝ᵥ (x j).ofLp) + (J x *ᵥ ((x i).ofLp - (x j).ofLp) ⬝ᵥ (x i).ofLp - J x *ᵥ ((x i).ofLp - (x j).ofLp) ⬝ᵥ (x j).ofLp) -/ ring
  --> hq : ¬q = 0
  --> ⊢ HasParticleDivergence i (fun x => (vector (WithLp.toLp 2 (g x))).lower (x i - x j)) fun x => (J x).trace
  · exact ⟨_, fun k => h k k, fun _ => rfl⟩

theorem Profile.hasSlope_dipole (φ : Profile) (k l : Fin d) :
    HasSlope (EuclideanSpace.single k 1) (fun z : Point d => φ 0 (‖z‖ ^ 2) * z l)
      fun z => axial (2 * φ 1 (‖z‖ ^ 2)) (φ 0 (‖z‖ ^ 2)) z k l :=
  ((φ.hasSlope 0 k).mul (hasSlope_coordinate k l)).congr fun z => by rw [axial_apply, mul_assoc]

/-- A particle's own gradient responds through the rest of its jet. -/
theorem Profile.hasDivergence_own (Φ : Profile) (hd : d ≠ 0) (ne : j ≠ i) (q : ℕ) :
    HasParticleDivergence i (fun x : Config d N => carrier q (Φ.jet 1 x i) (x i - x j)) fun x =>
      let z := x i - x j
      if q = 0 then (d + 1) * (Φ.jet 1 x i).value z +
        ((Φ.jet 2 x i).value z + ‖z‖ ^ 2 * (Φ.jet 0 x i).value z)
      else d * (Φ.jet 0 x i).value z := by
  refine (hasDivergence_carrier _ (fun k l => (hasSlope_overOthers_self
    ((Φ.weight d 1).hasSlope_dipole k l) i).congr fun _ => (Matrix.sum_apply ..).symm) ne q).congr
    fun x => if_congr .rfl (congrArg _ ?_) ?_
  --> x : Config d N
  --> ⊢ (∑ c ∈ {i}ᶜ, axial (2 * (Φ.weight d 1).toFun 1 (‖x i - x c‖ ^ 2)) ((Φ.weight d 1).toFun 0 (‖x i - x c‖ ^ 2)) (x i - x c)) *ᵥ (x i - x j).ofLp ⬝ᵥ (x i - x j).ofLp = (Φ.jet 2 x i).value (x i - x j) + ‖x i - x j‖ ^ 2 * (Φ.jet 0 x i).value (x i - x j)
  all_goals
    simp only [jet, moment, value, overOthers, sum_mulVec, sum_dotProduct, trace_sum, mul_sum,
      ← sum_add_distrib, smul_mulVec, smul_dotProduct, axial_quadratic, trace_axial]
    refine sum_congr rfl fun b _ => ?_
    simp [weight]
    field_simp
    ring

/-- What the bond itself adds to the divergence of the carrier of another particle's moment. -/
noncomputable def Profile.echo (φ : Profile) (d ℓ q : ℕ) (s : ℝ) : ℝ :=
  (-1) ^ ℓ * (if ℓ = 2 then 1 - 1 / (d : ℝ) else 1) * s ^ (ℓ - q) *
    (2 * s * φ 1 s + (ℓ + q * (d + ℓ - 2)) * φ 0 s)

/-- The Jacobian of another particle's quadrupole moment, applied to the bond. -/
theorem Profile.hasSlope_quadrupole (φ : Profile) (ne : j ≠ i) (k l : Fin d) :
    HasSlope (axisMove i k) (fun x : Config d N => (moment 2 (φ 0) x j).lower (x i - x j) l)
      fun x =>
        let s := ‖x i - x j‖ ^ 2
        (axial (2 * φ 1 s * s * (1 - 1 / d) + φ 0 s * (1 - 2 / d)) (φ 0 s * s) (x i - x j) +
          (moment 2 (φ 0) x j).matrixᵀ) k l := by
  have entry (m : Fin d) := (φ.hasSlope 0 k).mul
    (((HasSlope.const _ 1).mul ((hasSlope_coordinate k l).mul (hasSlope_coordinate k m))).add
      (((HasSlope.const _ (-1 / d)).mul (hasSlope_norm_sq k)).mul
        (.const _ (if m = l then 1 else 0))))
  simp only [← axial_apply] at entry
  simp only [moment, lower, mulVec, dotProduct, overOthers, Matrix.sum_apply]
  refine (HasSlope.sum fun m _ => (hasSlope_overOthers (entry m) ne).mul
    (hasSlope_bond (hasSlope_coordinate k m) ne)).congr fun x => ?_
  --> x : Config d N  ⊢ (long)
  rw [sum_add_distrib, Matrix.add_apply]
  refine congrArg₂ _ ?_ (by simp [overOthers, Matrix.sum_apply])
  generalize x i - x j = z
  --> z : Point d  ⊢ (long)
  have square (c : ℝ) : ∑ m, c * z m * z m = c * ‖z‖ ^ 2 := by
    simp only [← dot_self, dotProduct, mul_sum, mul_assoc]
  simp [axial_apply, mul_add, add_mul, sum_add_distrib, ← mul_assoc, square]
  split_ifs <;> ring

/-- Another particle's moment responds only through the bond. -/
theorem Profile.hasDivergence_other (φ : Profile) (hd : d ≠ 0) (ne : j ≠ i) {ℓ q : ℕ} (hℓ : ℓ < 3)
    (hq : q < 2) (le : q ≤ ℓ) :
    HasParticleDivergence i (fun x : Config d N => carrier q (moment ℓ (φ 0) x j) (x i - x j))
      fun x => (1 - q) * (d + ℓ) * (moment ℓ (φ 0) x j).value (x i - x j) +
        φ.echo d ℓ q (‖x i - x j‖ ^ 2) := by
  interval_cases ℓ
  --> hℓ : 0 < 3;  le : q ≤ 0
  --> ⊢ HasParticleDivergence i (fun x => carrier q (moment 0 (φ.toFun 0) x j) (x i - x j)) fun x => (1 - ↑q) * (↑d + ↑0) * (moment 0 (φ.toFun 0) x j).value (x i - x j) + φ.echo d 0 q (‖x i - x j‖ ^ 2)
  · obtain rfl : q = 0 := by omega
    --> ⊢ HasParticleDivergence i (fun x => carrier 0 (moment 0 (φ.toFun 0) x j) (x i - x j)) fun x => (1 - ↑0) * (↑d + ↑0) * … + φ.echo d 0 0 (‖x i - x j‖ ^ 2)
    refine ((hasDivergence_bond ne).smul (w' := fun x => (2 * φ 1 (‖x i - x j‖ ^ 2)) • ⇑(x i - x j))
      fun k => (hasSlope_overOthers (φ.hasSlope 0 k) ne).congr (by simp [-neg_sub])).congr
      fun x => ?_
    --> x : Config d N
    --> ⊢ (2 * φ.toFun 1 (‖x i - x j‖ ^ 2)) • (x i - x j).ofLp ⬝ᵥ ((x i).ofLp - (x j).ofLp) + overOthers (fun z => φ.toFun 0 (‖z‖ ^ 2)) x j * ↑d = …
    simp [-WithLp.ofLp_sub, ← WithLp.ofLp_sub, dot_self, echo, moment]
    --> ⊢ 2 * φ.toFun 1 (‖x i - x j‖ ^ 2) * ‖x i - x j‖ ^ 2 + … = ↑d * overOthers (fun z => φ.toFun 0 (‖z‖ ^ 2)) x j + 2 * ‖x i - x j‖ ^ 2 * φ.toFun 1 (‖x i - x j‖ ^ 2)
    ring
  --> hℓ : 1 < 3;  le : q ≤ 1
  --> ⊢ HasParticleDivergence i (fun x => carrier q (moment 1 (φ.toFun 0) x j) (x i - x j)) fun x => (1 - ↑q) * (↑d + ↑1) * (moment 1 (φ.toFun 0) x j).value (x i - x j) + φ.echo d 1 q (‖x i - x j‖ ^ 2)
  · refine (hasDivergence_carrier (fun x => -axial _ _ _)
      (fun k l => hasSlope_overOthers (φ.hasSlope_dipole k l) ne) ne q).congr fun x => ?_
    --> x : Config d N
    --> ⊢ (if q = 0 then (↑d + 1) * (fun l => overOthers (fun z => φ.toFun 0 (‖z‖ ^ 2) * z.ofLp l) x j) ⬝ᵥ (x i - x j).ofLp + -axial (2 * φ.toFun 1 (‖-(x i - x j)‖ ^ 2)) (φ.toFun 0 (‖-(x i - x j)‖ ^ 2)) (-(x i - x j)) *ᵥ (x i - x j).ofLp ⬝ᵥ (x i - x j).ofLp else (-axial (2 * φ.toFun 1 (‖-(x i - x j)‖ ^ 2)) (φ.toFun 0 (‖-(x i - x j)‖ ^ 2)) (-(x i - x j))).trace) = …
    generalize x i - x j = z
    --> z : Point d
    --> ⊢ (if q = 0 then (↑d + 1) * … ⬝ᵥ z.ofLp + -axial (2 * φ.toFun 1 (‖-z‖ ^ 2)) (φ.toFun 0 (‖-z‖ ^ 2)) (-z) *ᵥ z.ofLp ⬝ᵥ z.ofLp else (-axial (2 * φ.toFun 1 (‖-z‖ ^ 2)) (φ.toFun 0 (‖-z‖ ^ 2)) (-z)).trace) = (1 - ↑q) * (↑d + ↑1) * (moment 1 (φ.toFun 0) x j).value z + φ.echo d 1 q (‖z‖ ^ 2)
    interval_cases q <;>
      simp [neg_mulVec, axial_quadratic, trace_axial, dot_self, echo, moment] <;> ring
  --> hℓ : 2 < 3;  le : q ≤ 2
  --> ⊢ HasParticleDivergence i (fun x => carrier q (moment 2 (φ.toFun 0) x j) (x i - x j)) fun x => (1 - ↑q) * (↑d + ↑2) * (moment 2 (φ.toFun 0) x j).value (x i - x j) + φ.echo d 2 q (‖x i - x j‖ ^ 2)
  · refine (hasDivergence_carrier (fun x => axial _ _ _ + _ᵀ) (φ.hasSlope_quadrupole ne) ne q).congr
      fun x => ?_
    --> x : Config d N  ⊢ (long)
    generalize x i - x j = z
    --> z : Point d  ⊢ (long)
    obtain ⟨H, symm, traceless, eq⟩ :
        ∃ H symm traceless, moment 2 (φ 0) x j = tensor H symm traceless := ⟨_, _, _, rfl⟩
    interval_cases q <;>
      simp [eq, symm.eq, traceless, add_mulVec, axial_quadratic, trace_axial, dot_self, echo] <;>
      field_simp <;> ring

end Jellium.Marks

end Marks.Jets

section Marks.Rules

/-! # A many-body bound from inequalities for one and two particles

Give each particle a *label* that summarises all the others: a screening factor `t = 1 / (1 + n)`,
where `n` is its local density, and some *marks*, namely its velocity and the jets of a few
potentials. A *rule* is a function of one label, together with a function of two labels and their
separation. It is *sound* if its total over a configuration costs nothing. There are four kinds:

* `isSound_density` and `isSound_moment` say that `n` and the jets are sums over other particles;
* `isSound_waves` says that the squares of the Fourier modes of the marks are nonnegative;
* `IsSource.isSound` integrates by parts, and is the only place where quantum mechanics enters.

If sound rules make the energy of every single label at least `μ`, and that of every pair
nonnegative, then `N` particles have at least the energy `N * μ` (`IsSound.le_meanEnergy`).
Although each inequality involves at most two labels, the marks make it speak of chains of four
particles, and `t` of any number. Screening switches the rules off in crowds, so no bound on the
density is needed. -/

open Finset Matrix MeasureTheory

namespace Jellium.Marks

open Multipole

variable {d N : ℕ} {i j : Fin N}

/-- Mark 0 is the constant, and mark 2 the velocity. Any other mark `α` is the part of rank `α % 3`
of the jet of potential `α / 3`. So mark 1 is the gradient of the local density. -/
def markRank (α : ℕ) : ℕ := if α = 2 then 1 else α % 3

theorem markRank_lt (α : ℕ) : markRank α < 3 := by grind [markRank]

/-- What a particle knows. Every mark but the constant includes one screening factor `t`. -/
structure Label (d : ℕ) where
  /-- The screening factor. -/
  t : ℝ
  /-- The marks, numbered as in `markRank`. -/
  mark : ℕ → Multipole d
  t_pos : 0 < t
  t_le : t ≤ 1
  rank_mark (α : ℕ) : (mark α).rank = markRank α
  mark_zero : mark 0 = scalar 1

/-- The potentials that define the marks. The first is the local density. -/
structure Potentials where
  /-- Their profiles. -/
  Φ : ℕ → Profile
  nonneg (r : ℝ) : 0 ≤ r → 0 ≤ Φ 0 0 (r ^ 2)

@[simp] theorem one_smul_multipole (X : Multipole d) : (1 : ℝ) • X = X := by cases X <;> simp

theorem sum_ordered_pairs (f : Fin N → Fin N → ℝ) :
    ∑ i, ∑ j ∈ {i}ᶜ, f i j = ∑ i, ∑ j ∈ Iio i, (f i j + f j i) := by
  simp only [← Ioi_disjUnion_Iio, sum_disjUnion, sum_add_distrib]
  --> ⊢ ∑ x, ∑ x_1 > x, f x x_1 + ∑ x, ∑ x_1 < x, f x x_1 = ∑ x, ∑ x_1 < x, f x x_1 + ∑ x, ∑ x_1 < x, f x_1 x
  rw [add_comm, sum_comm' (t := Ioi) (t' := univ) (s' := Iio) (by simp)]

namespace Potentials

variable (P : Potentials)

/-- One plus the local density at particle `i`. -/
noncomputable def crowd (x : Config d N) (i : Fin N) : ℝ :=
  1 + overOthers (fun z => P.Φ 0 0 (‖z‖ ^ 2)) x i

theorem one_le_crowd (x : Config d N) (i : Fin N) : 1 ≤ P.crowd x i :=
  le_add_of_nonneg_right (sum_nonneg fun _ _ => P.nonneg _ (norm_nonneg _))

theorem crowd_pos (x : Config d N) (i : Fin N) : 0 < P.crowd x i :=
  one_pos.trans_le (P.one_le_crowd x i)

/-- The label of particle `i`, if the positions are `x` and the velocities `v`. -/
@[simps]
noncomputable def label (x v : Config d N) (i : Fin N) : Label d where
  t := (P.crowd x i)⁻¹
  mark α := if α = 0 then scalar 1 else
    (P.crowd x i)⁻¹ • if α = 2 then vector (v i) else (P.Φ (α / 3)).jet (α % 3) x i
  t_pos := inv_pos.2 (P.crowd_pos x i)
  t_le := inv_le_one_of_one_le₀ (P.one_le_crowd x i)
  rank_mark α := by split_ifs <;> simp [markRank, Profile.jet, rank_moment (α.mod_lt three_pos), *]
  mark_zero := rfl

/-- The total of `single` over particles and `pair` over ordered pairs costs nothing. -/
def IsSound (single : Label d → ℝ) (pair : Label d → Label d → Point d → ℝ) : Prop :=
  ∀ N, IsCostless fun x v : Config d N =>
    ∑ i, (single (P.label x v i) + ∑ j ∈ {i}ᶜ, pair (P.label x v i) (P.label x v j) (x i - x j))

namespace IsSound

variable {P} {single single' : Label d → ℝ} {pair pair' : Label d → Label d → Point d → ℝ}

theorem add (h : P.IsSound single pair) (h' : P.IsSound single' pair') :
    P.IsSound (fun A => single A + single' A) fun A B z => pair A B z + pair' A B z :=
  fun N => ((h N).add (h' N)).mono fun x v => by simp only [sum_add_distrib]; linarith

protected theorem sum {ι : Type*} {s : Finset ι} {single : ι → Label d → ℝ}
    {pair : ι → Label d → Label d → Point d → ℝ} (h : ∀ r ∈ s, P.IsSound (single r) (pair r)) :
    P.IsSound (fun A => ∑ r ∈ s, single r A) fun A B z => ∑ r ∈ s, pair r A B z :=
  fun N => (IsCostless.sum fun r hr => h r hr N).mono fun x v => by
    --> ⊢ ∑ i, ((fun A => ∑ r ∈ s, single r A) (P.label x v i) + ∑ j ∈ {i}ᶜ, (fun A B z => ∑ r ∈ s, pair r A B z) (P.label x v i) (P.label x v j) (x i - x j)) ≤ ∑ i ∈ s, ∑ i_1, (single i (P.label x v i_1) + ∑ j ∈ {i_1}ᶜ, pair i (P.label x v i_1) (P.label x v j) (x i_1 - x j))
    simp only [sum_add_distrib, sum_comm (s := s), le_rfl]

/-- **The stability bound.** The first term of `one` is the kinetic energy. -/
theorem le_meanEnergy (h : P.IsSound single pair) (hd : 2 ≤ d) {w : Point d → ℝ} {μ : ℝ}
    (hw : LocallyIntegrable w)
    (one : ∀ A, μ ≤ contract 1 (A.mark 2) (A.mark 2) 0 / (2 * A.t ^ 2) + single A)
    (two : ∀ A B z, 0 ≤ w z + (pair A B z + pair B A (-z))) {ψ : Config d N → ℝ}
    (hψ : ContDiff ℝ (⊤ : ℕ∞) ψ) (hc : HasCompactSupport ψ) (norm : ∫ x, ψ x ^ 2 = 1) :
    N * μ ≤ meanEnergy (pairEnergy w) ψ := by
  refine (h N).le_meanEnergy hd (locallyIntegrable_pairEnergy hw) (fun x v => ?_) hψ hc norm
  --> x v : Config d N
  --> ⊢ ↑N * μ ≤ ∑ i, ‖v i‖ ^ 2 / 2 + pairEnergy w x + ∑ i, (single (P.label x v i) + ∑ j ∈ {i}ᶜ, pair (P.label x v i) (P.label x v j) (x i - x j))
  have one (i) : μ ≤ ‖v i‖ ^ 2 / 2 + single (P.label x v i) := (one (P.label x v i)).trans_eq (by
    --> i : Fin N
    --> ⊢ contract 1 ((P.label x v i).mark 2) ((P.label x v i).mark 2) 0 / (2 * (P.label x v i).t ^ 2) + single (P.label x v i) = ‖v i‖ ^ 2 / 2 + single (P.label x v i)
    have := P.crowd_pos x i
    --> this : 0 < P.crowd x i
    simp [contract, dot_self]
    --> ⊢ (P.crowd x i)⁻¹ * ((P.crowd x i)⁻¹ * ‖v i‖ ^ 2) / (2 * (P.crowd x i ^ 2)⁻¹) = ‖v i‖ ^ 2 / 2
    field_simp)
  have one := sum_le_sum fun i (_ : i ∈ univ) => one i
  --> one : ∑ i, μ ≤ ∑ i, (‖v i‖ ^ 2 / 2 + single (P.label x v i))
  have two := sum_nonneg fun i (_ : i ∈ univ) => sum_nonneg fun j (_ : j ∈ Iio i) =>
    two (P.label x v i) (P.label x v j) (x i - x j)
  --> two : 0 ≤ ∑ i, ∑ i_1 < i, (w (x i - x i_1) + (pair (P.label x v i) (P.label x v i_1) (x i - x i_1) + pair (P.label x v i_1) (P.label x v i) (-(x i - x i_1))))
  simp only [sum_add_distrib, sum_ordered_pairs, pairEnergy, neg_sub, Fin.sum_const,
    nsmul_eq_mul] at one two ⊢
  --> one : ↑N * μ ≤ ∑ x, ‖v x‖ ^ 2 / 2 + ∑ x_1, single (P.label x v x_1)
  --> two : 0 ≤ ∑ x_1, ∑ x_2 < x_1, w (x x_1 - x x_2) + (∑ x_1, ∑ x_2 < x_1, pair (P.label x v x_1) (P.label x v x_2) (x x_1 - x x_2) + ∑ x_1, ∑ x_2 < x_1, pair (P.label x v x_2) (P.label x v x_1) (x x_2 - x x_1))
  --> ⊢ ↑N * μ ≤ ∑ i, ‖v i‖ ^ 2 / 2 + ∑ i, ∑ j < i, w (x i - x j) + (∑ x_1, single (P.label x v x_1) + (∑ x_1, ∑ x_2 < x_1, pair (P.label x v x_1) (P.label x v x_2) (x x_1 - x x_2) + ∑ x_1, ∑ x_2 < x_1, pair (P.label x v x_2) (P.label x v x_1) (x x_2 - x x_1)))
  linarith

end IsSound

/-- A particle may hand out any quantity `f` to its neighbours, since it knows how many it has. -/
theorem isSound_density (f : Label d → ℝ) :
    P.IsSound (fun A => f A * (1 - A.t⁻¹)) fun A _ z => f A * P.Φ 0 0 (‖z‖ ^ 2) :=
  fun _ => .of_nonpos fun x v => by simp [crowd, overOthers, mul_sum]

/-- The definition of mark `α`, multiplied by any multipole `X` of the same rank. -/
theorem isSound_moment {α : ℕ} (ne : α ≠ 0 ∧ α ≠ 2) (X : Label d → Multipole d)
    (hX : ∀ A, (X A).rank = α % 3) :
    P.IsSound (fun A => -contract (α % 3) (X A) (A.mark α) 0 / A.t)
      fun A _ z => (P.Φ (α / 3)).weight d (α % 3) 0 (‖z‖ ^ 2) * (X A).value z :=
  fun _ => .of_nonpos fun x v => sum_nonpos fun i _ => by
    --> ⊢ (fun A => -contract (α % 3) (X A) (A.mark α) 0 / A.t) (P.label x v i) + ∑ j ∈ {i}ᶜ, (fun A x z => ((P.Φ (α / 3)).weight d (α % 3)).toFun 0 (‖z‖ ^ 2) * (X A).value z) (P.label x v i) (P.label x v j) (x i - x j) ≤ 0
    have := P.crowd_pos x i
    --> this : 0 < P.crowd x i
    simp [ne, Profile.jet, ← hX (P.label x v i), contract_moment, overOthers, mul_right_comm,
      this.ne']

/-- Let kernel `r` couple the features `left r` and `right r`. If the kernels' transforms add up to
a positive form, they may be subtracted. -/
theorem isSound_waves {ι κ : Type*} {rules : Finset ι} {s : Finset κ} {ℓ : κ → ℕ}
    {left right : ι → κ} {K W : ι → Multipole d → Multipole d → Point d → ℝ}
    (mem : ∀ r ∈ rules, left r ∈ s ∧ right r ∈ s)
    (h : ∀ r ∈ rules, IsTransform (ℓ (left r)) (ℓ (right r)) (K r) (W r))
    (pos : ∀ k (Y : κ → Multipole d), (∀ α ∈ s, (Y α).rank = ℓ α) →
      0 ≤ ∑ r ∈ rules, W r (Y (left r)) (Y (right r)) k)
    (X : Label d → κ → Multipole d) (hX : ∀ A α, (X A α).rank = ℓ α) :
    P.IsSound (fun A => -∑ r ∈ rules, K r (X A (left r)) (X A (right r)) 0)
      fun A B z => -∑ r ∈ rules, K r (X A (left r)) (X B (right r)) z := by
  classical
  have gather (f : ι → κ → κ → ℝ) :
      ∑ α ∈ s, ∑ β ∈ s, ∑ r ∈ rules with left r = α ∧ right r = β, f r α β =
        ∑ r ∈ rules, f r (left r) (right r) := by
    simp only [sum_filter, sum_comm (t := rules)]
    --> ⊢ (∑ y ∈ rules, ∑ x ∈ s, ∑ x_1 ∈ s, if left y = x ∧ right y = x_1 then f y x x_1 else 0) = ∑ r ∈ rules, f r (left r) (right r)
    exact sum_congr rfl fun r hr => by simp [ite_and, mem r hr]
  refine fun _ => .of_nonpos fun x v => ?_
  --> x v : Config d x✝
  --> ⊢ ∑ i, (… (P.label x v i) + ∑ j ∈ {i}ᶜ, (fun A B z => …) (P.label x v i) (P.label x v j) (x i - x j)) ≤ 0
  have := bochner (s := s) (ℓ := ℓ) (fun α _ β _ => IsTransform.sum (K := K) (W := W)
    (s := {r ∈ rules | left r = α ∧ right r = β}) fun r hr => by
      --> x v : Config d x✝²;  α : κ;  x✝¹ : α ∈ s;  β : κ;  x✝ : β ∈ s;  r : ι
      --> hr : r ∈ {r ∈ rules | left r = α ∧ right r = β}  ⊢ IsTransform (ℓ α) (ℓ β) (K r) (W r)
      obtain ⟨mem, rfl, rfl⟩ := mem_filter.1 hr
      --> mem : r ∈ rules;  x✝¹ : left r ∈ s;  x✝ : right r ∈ s
      --> hr : r ∈ {r_1 ∈ rules | left r_1 = left r ∧ right r_1 = right r}
      --> ⊢ IsTransform (ℓ (left r)) (ℓ (right r)) (K r) (W r)
      exact h r mem)
    (by simpa only [gather] using pos) x fun i α _ => hX (P.label x v i) α
  --> this : 0 ≤ ∑ i, ∑ j, ∑ α ∈ s, ∑ α' ∈ s, ∑ t ∈ rules with left t = α ∧ right t = α', K t (X (P.label x v i) α) (X (P.label x v j) α') (x i - x j)
  simp only [gather] at this
  --> this : 0 ≤ ∑ x_1, ∑ x_2, ∑ r ∈ rules, K r (X (P.label x v x_1) (left r)) (X (P.label x v x_2) (right r)) (x x_1 - x x_2)
  simp only [sum_neg_distrib, ← neg_add, neg_nonpos]
  --> ⊢ 0 ≤ ∑ x_1, (∑ r ∈ rules, K r (X (P.label x v x_1) (left r)) (X (P.label x v x_1) (right r)) 0 + ∑ x_2 ∈ {x_1}ᶜ, ∑ r ∈ rules, K r (X (P.label x v x_1) (left r)) (X (P.label x v x_2) (right r)) (x x_1 - x x_2))
  exact this.trans_eq (sum_congr rfl fun i _ => by rw [Fintype.sum_eq_add_sum_compl i, sub_self])

section Fields

variable {q : ℕ} {X : Config d N → Multipole d} {D : Config d N → ℝ}

/-- The divergence of a carrier that is screened at both ends of its bond. -/
theorem hasDivergence_screened (hq : q < 2) (le : ∀ x, q ≤ (X x).rank) (ne : j ≠ i)
    (h : HasParticleDivergence i (fun x => carrier q (X x) (x i - x j)) D) (a b : ℕ) :
    HasParticleDivergence i
      (fun x => carrier q ((P.crowd x i)⁻¹ ^ a • (P.crowd x j)⁻¹ ^ b • X x) (x i - x j)) fun x =>
      let z := x i - x j
      (P.crowd x i)⁻¹ ^ a * (P.crowd x j)⁻¹ ^ b * (D x -
        a * (P.crowd x i)⁻¹ * contract q ((P.Φ 0).jet 1 x i) (X x) z -
        b * (P.crowd x j)⁻¹ * (2 * P.Φ 0 1 (‖z‖ ^ 2)) * (‖z‖ ^ 2) ^ (1 - q) * (X x).value z) := by
  have own (k : Fin d) : HasSlope (axisMove i k) (fun x => (P.crowd x i)⁻¹ ^ a) fun x =>
      ((-a * (P.crowd x i)⁻¹ ^ (a + 1)) • ((P.Φ 0).jet 1 x i).lower 0) k :=
    (((HasSlope.const _ 1).add (hasSlope_overOthers_self ((P.Φ 0).hasSlope 0 k) i)).inv_pow
      (fun x => (P.crowd_pos x i).ne') a).congr
      (by simp [crowd, Profile.jet, moment, Profile.weight])
  have other (k : Fin d) : HasSlope (axisMove i k) (fun x => (P.crowd x j)⁻¹ ^ b) fun x =>
      ((-b * (P.crowd x j)⁻¹ ^ (b + 1) * (2 * P.Φ 0 1 (‖x i - x j‖ ^ 2))) • ⇑(x i - x j)) k :=
    (((HasSlope.const _ 1).add (hasSlope_overOthers ((P.Φ 0).hasSlope 0 k) ne)).inv_pow
      (fun x => (P.crowd_pos x j).ne') b).congr (by simp [-neg_sub, crowd, mul_assoc])
  simp only [carrier_smul]
  --> ⊢ HasParticleDivergence i (fun x => (P.crowd x i)⁻¹ ^ a • (P.crowd x j)⁻¹ ^ b • carrier q (X x) (x i - x j)) fun x => … * (D x - ↑a * (P.crowd x i)⁻¹ * contract q ((P.Φ 0).jet 1 x i) (X x) (x i - x j) - ↑b * (P.crowd x j)⁻¹ * (2 * (P.Φ 0).toFun 1 (‖x i - x j‖ ^ 2)) * (‖x i - x j‖ ^ 2) ^ (1 - q) * (X x).value (x i - x j))
  refine ((h.smul other).smul own).congr fun x => ?_
  --> x : Config d N  ⊢ (long)
  obtain ⟨y, hy⟩ : ∃ y, (P.Φ 0).jet 1 x i = vector y := ⟨_, rfl⟩
  simp only [smul_dotProduct, dotProduct_smul, bond_dot_carrier hq (le x), hy, lower,
    dot_carrier hq y, smul_eq_mul]
  ring

/-- The multipole `X` of two labels does not depend on the velocities, and its carrier has the
divergence `D` as the first particle moves. -/
def IsSource (q : ℕ) (X : Label d → Label d → Multipole d)
    (D : Label d → Label d → Point d → ℝ) : Prop :=
  ∀ ⦃N⦄ ⦃i j : Fin N⦄, j ≠ i → ∃ (Y : Config d N → Multipole d) (E : Config d N → ℝ),
    HasParticleDivergence i (fun x => carrier q (Y x) (x i - x j)) E ∧ ∀ x v,
      X (P.label x v i) (P.label x v j) = Y x ∧ D (P.label x v i) (P.label x v j) (x i - x j) = E x

/-- The constant, which gives pair fields, as in a Jastrow function. -/
theorem isSource_const : P.IsSource (d := d) 0 (fun _ _ => scalar 1) fun _ _ _ => d :=
  fun _ _ _ ne => ⟨fun _ => scalar 1, _, by simpa [carrier] using hasDivergence_bond ne,
    fun _ _ => ⟨rfl, rfl⟩⟩

/-- The particle's own gradient of a potential whose whole jet it knows. -/
theorem isSource_own (hd : d ≠ 0) (hq : q < 2) {α : ℕ} (hα : α % 3 = 1 ∧ 3 < α) :
    P.IsSource (d := d) q (fun A _ => A.mark α) fun A _ z =>
      (1 - q) * ((d + 1) * (A.mark α).value z + (A.mark (α + 1)).value z) +
        d ^ q * (‖z‖ ^ 2) ^ (1 - q) * (A.mark (α - 1)).value z -
        contract q (A.mark 1) (A.mark α) z := by
  refine fun _ _ _ ne => ⟨_, _, P.hasDivergence_screened hq
    (fun _ => by exact Nat.le_of_lt_succ hq) ne
    ((P.Φ (α / 3)).hasDivergence_own hd ne q) 1 0, fun x v => ?_⟩
  --> x✝¹ x✝ : Fin x✝²;  ne : x✝ ≠ x✝¹;  x v : Config d x✝²  ⊢ (long)
  have : α ≠ 0 ∧ α ≠ 1 ∧ α ≠ 2 ∧ α ≠ 3 ∧ α - 1 ≠ 0 ∧ (α - 1) / 3 = α / 3 ∧ (α + 1) / 3 = α / 3 ∧
    (α - 1) % 3 = 0 ∧ (α + 1) % 3 = 2 := by omega
  interval_cases q <;> simp [this, hα] <;> ring

/-- A message: any part of a jet at the other particle. -/
theorem isSource_other (hd : d ≠ 0) (hq : q < 2) {α : ℕ} (hα : α ≠ 0 ∧ α ≠ 2) (le : q ≤ α % 3) :
    P.IsSource (d := d) q (fun _ B => B.mark α) fun _ B z =>
      ((1 - q) * (d + (α % 3 : ℕ)) - B.t * (2 * P.Φ 0 1 (‖z‖ ^ 2)) * (‖z‖ ^ 2) ^ (1 - q)) *
        (B.mark α).value z + B.t * ((P.Φ (α / 3)).weight d (α % 3)).echo d (α % 3) q (‖z‖ ^ 2) := by
  have lt := α.mod_lt three_pos
  --> lt : α % 3 < 3
  refine fun _ _ _ ne => ⟨_, _, P.hasDivergence_screened hq
    (fun _ => le.trans (rank_moment lt ..).ge) ne
    (((P.Φ (α / 3)).weight d (α % 3)).hasDivergence_other hd ne lt hq le) 0 1, fun x v => ?_⟩
  --> x✝¹ x✝ : Fin x✝²;  ne : x✝ ≠ x✝¹;  x v : Config d x✝²  ⊢ (long)
  simp [hα, Profile.jet]
  ring

/-- **Integration by parts**, for the field
`F i = ∑ j, t i ^ (a + 1) * t j ^ b * h • carrier q X`. -/
theorem IsSource.isSound {P : Potentials} {X : Label d → Label d → Multipole d}
    {D : Label d → Label d → Point d → ℝ} (source : P.IsSource q X D) (hq : q < 2)
    (le : ∀ A B, q ≤ (X A B).rank) (a b : ℕ) (h : Profile) :
    P.IsSound (fun _ => 0) fun A B z =>
      let s := ‖z‖ ^ 2
      A.t ^ a * B.t ^ b * (h 0 s * contract q (A.mark 2) (X A B) z + A.t *
        (h 0 s * (D A B z - (a + 1) * contract q (A.mark 1) (X A B) z) / 2 +
          (h 1 s - b * B.t * P.Φ 0 1 s * h 0 s) * s ^ (1 - q) * (X A B).value z)) := by
  intro N
  --> N : ℕ
  --> ⊢ IsCostless fun x v => ∑ i, ((fun x => 0) (P.label x v i) + ∑ j ∈ {i}ᶜ, (fun A B z => …) (P.label x v i) (P.label x v j) (x i - x j))
  simp only [zero_add]
  refine .sum fun i _ => .sum fun j hj => ?_
  --> i : Fin N;  x✝ : i ∈ univ;  j : Fin N;  hj : j ∈ {i}ᶜ  ⊢ (long)
  have ne : j ≠ i := by simpa using hj
  obtain ⟨Y, E, div, eq⟩ := source ne
  --> Y : Config d N → Multipole d;  E : Config d N → ℝ
  --> div : HasParticleDivergence i (fun x => carrier q (Y x) (x i - x j)) E
  --> eq : ∀ (x v : Config d N), X (P.label x v i) (P.label x v j) = Y x ∧ D (P.label x v i) (P.label x v j) (x i - x j) = E x
  --> ⊢ (long)
  have le (x) : q ≤ (Y x).rank := (eq x 0).1 ▸ le _ _
  refine ((P.hasDivergence_screened hq le ne div (a + 1) b).smul
    (w' := fun x => (2 * h 1 (‖x i - x j‖ ^ 2)) • ⇑(x i - x j))
    fun k => hasSlope_bond (h.hasSlope 0 k) ne).isCostless.mono fun x v => le_of_eq ?_
  --> x v : Config d N  ⊢ (long)
  simp only [eq, carrier_smul, smul_dotProduct, dotProduct_smul, bond_dot_carrier hq (le x),
    dot_carrier hq (v i)]
  simp [-smul_vector]
  ring

-- Left out here: 186 repetitive declarations (IsSmooth, axis, gradSq, …, imp).
end Fields
end Potentials
end Jellium.Marks
end Marks.Rules
section Crystal.Test
open MeasureTheory Set Function Real
open scoped Finset RealInnerProductSpace
namespace Jellium.Crystal
variable {d N : ℕ} {ι : Type*} {κ τ g : ℝ}
variable {W : Finset ι} {Q Q' : (ι → Point d) → (ι → Point d) → Prop}
  {f c c' l l' : (ι → Point d) → ℝ}
variable {Ω : Type*} [MeasurableSpace Ω] {P : Measure Ω} {u : Ω → ι → Point d} {X Y : Ω → ℝ}
  {x y cost cost' loss loss' : ℝ}
namespace Affords

theorem mono (h : Affords P u W Q cost loss) (hc : cost ≤ cost') (hl : loss ≤ loss') :
    Affords P u W Q cost' loss' :=
  have ⟨c, l, h, mc, ml⟩ := h
  ⟨c, l, h, mc.trans hc, ml.trans hl⟩

-- Left out here: 156 repetitive declarations (and, all, exists_tuned, …, isCavityBound_polynomial).
end Affords
end Jellium.Crystal
end Crystal.Test
section Crystal.Cycles
open MeasureTheory Set Function Real
open scoped RealInnerProductSpace
namespace Jellium.Crystal
variable {d n : ℕ} {a : Fin d → Point d} {W : Finset (Site d)} {v w : Site d → Point d} {i : Site d}
  {path : ℕ → Site d} {c : ℤ → Site d} {κ U : ℝ}

theorem isObservable_bond (zero : 0 ∈ W) (hi : i ∈ W) (ne : i ≠ 0) (p : Point d) :
    IsObservable W (fun v => ⟪p, bond a i v⟫) (2 * ‖p‖ ^ 2) := by
  simpa [Finset.sum_range_succ, ne, ne.symm, bond, inner_add_right, two_mul, sub_eq_add_neg,
    add_comm] using
    isObservable_linear (W := W) (n := 2) (site := fun k => if k = 0 then i else 0) (by grind)
      (fun k => if k = 0 then p else -p) (-⟪p, sitePos a i⟫)

/-- The recoil from measuring the sign of `⟪p, r⟫`, and if it may be negative, that of `⟪q, r⟫`. -/
noncomputable def swapCost (κ : ℝ) (p q r : Point d) : ℝ :=
  2 * ‖p‖ ^ 2 * kick κ ⟪-p, r⟫ + 5 / 8 * ‖q‖ ^ 2 * (alarm κ ⟪-p, r⟫ * exp (-|⟪q, r⟫|))

/-- The probability that both signs stay in doubt. -/
noncomputable def swapLoss (κ : ℝ) (p q r : Point d) : ℝ := alarm κ ⟪-p, r⟫ * alarm 1 (-|⟪q, r⟫|)

/-- The test that excludes the exchange of a pair. -/
theorem enforces_bond_ne (zero : 0 ∈ W) (hi : i ∈ W) (ne : i ≠ 0) (hκ : 0 ≤ κ) (p q : Point d) :
    Enforces W (fun v w => bond a i v ≠ -bond a i w) (fun v => swapCost κ p q (bond a i v))
      fun v => swapLoss κ p q (bond a i v) := by
  have ask (p : Point d) {κ c l} (hκ : 0 ≤ κ)
      (no : Enforces W (fun v w => bond a i v ≠ -bond a i w) c l) :=
    Enforces.ask (no := no) (isObservable_bond (a := a) zero hi ne p) hκ <|
      .pass fun v w hv hw eq => by linarith [eq ▸ hv, inner_neg_right (𝕜 := ℝ) p (bond a i w)]
  --> ask : ∀ (p : Point d) {κ : ℝ} {c l : (Site d → Point d) → ℝ}, 0 ≤ κ → Enforces W (fun v w => bond a i v ≠ -bond a i w) c l → Enforces W (fun v w => bond a i v ≠ -bond a i w) (fun v => kick κ ⟪p, bond a i v⟫ * (2 * ‖p‖ ^ 2) + 0 v + alarm κ ⟪p, bond a i v⟫ * c v) fun v => 0 v + alarm κ ⟪p, bond a i v⟫ * l v
  have le (t) : alarm 1 t ≤ 1 := min_le_left ..
  refine (ask (-p) hκ (ask q zero_le_one (ask (-q) zero_le_one .fail))).mono
    (fun v => ?_) fun v => ?_
  --> v : Site d → Point d
  --> ⊢ kick κ ⟪-p, bond a i v⟫ * (2 * ‖-p‖ ^ 2) + 0 v + alarm κ ⟪-p, bond a i v⟫ * (kick 1 ⟪q, bond a i v⟫ * (2 * ‖q‖ ^ 2) + 0 v + alarm 1 ⟪q, bond a i v⟫ * (kick 1 ⟪-q, bond a i v⟫ * (2 * ‖-q‖ ^ 2) + 0 v + alarm 1 ⟪-q, bond a i v⟫ * 0 v)) ≤ swapCost κ p q (bond a i v)
  all_goals
    simp only [swapCost, swapLoss, inner_neg_left q, norm_neg, Pi.zero_apply, Pi.one_apply,
      mul_zero, add_zero, zero_add, mul_one]
    generalize ⟪-p, bond a i v⟫ = x, ⟪q, bond a i v⟫ = y
    have := alarm_nonneg κ x
  --> x y : ℝ;  this : 0 ≤ alarm κ x
  --> ⊢ kick κ x * (2 * ‖p‖ ^ 2) + alarm κ x * (kick 1 y * (2 * ‖q‖ ^ 2) + alarm 1 y * (kick 1 (-y) * (2 * ‖q‖ ^ 2))) ≤ 2 * ‖p‖ ^ 2 * kick κ x + 5 / 8 * ‖q‖ ^ 2 * (alarm κ x * rexp (-|y|))
  · have both : kick 1 y + alarm 1 y * kick 1 (-y) ≤ 5 / 16 * exp (-|y|) := by
      grw [mul_le_of_le_one_left (kick_nonneg ..) (le y)]
      --> ⊢ kick 1 y + kick 1 (-y) ≤ 5 / 16 * rexp (-|y|)
      rcases lt_trichotomy y 0 with h | rfl | h
      --> h : y < 0
      · simp [kick, h, h.not_gt, abs_of_neg]
      --> ⊢ kick 1 0 + kick 1 (-0) ≤ 5 / 16 * rexp (-|0|)
      · norm_num [kick]
      --> h : 0 < y
      · simp [kick, h, h.not_gt, abs_of_pos]
    linear_combination 2 * ‖q‖ ^ 2 * alarm κ x * both
  --> x y : ℝ;  this : 0 ≤ alarm κ x  ⊢ alarm κ x * (alarm 1 y * alarm 1 (-y)) ≤ alarm κ x * alarm 1 (-|y|)
  · gcongr
    --> ⊢ alarm 1 y * alarm 1 (-y) ≤ alarm 1 (-|y|)
    rcases abs_choice y with h | h <;> simp only [h, neg_neg]
    --> h : |y| = y  ⊢ alarm 1 y * alarm 1 (-y) ≤ alarm 1 (-y)
    exacts [mul_le_of_le_one_left (alarm_nonneg ..) (le _),
      mul_le_of_le_one_right (alarm_nonneg ..) (le _)]

/-! ## Paths -/

/-- In going from `v` to `w`, each of `n` particles along the path takes the place of the next. -/
def Follows (a : Fin d → Point d) (path : ℕ → Site d) (n : ℕ) (v w : Site d → Point d) : Prop :=
  ∀ k < n, sitePos a (path k) + w (path k) = sitePos a (path (k + 1)) + v (path (k + 1))

/-- Positive if the particles have on average gone more than halfway along the steps of the path:
forwards for `side = 0`, and backwards for `side = 1`. -/
noncomputable def progress (a : Fin d → Point d) (path : ℕ → Site d) (n side : ℕ)
    (v : Site d → Point d) : ℝ :=
  ∑ k ∈ .range n, ⟪(-1 : ℝ) ^ side • sitePos a (path (k + 1) - path k), v (path (k + side))⟫ -
    ∑ k ∈ .range n, ‖sitePos a (path (k + 1) - path k)‖ ^ 2 / 2

theorem Follows.progress_add (h : Follows a path n v w) :
    progress a path n 0 w + progress a path n 1 v = 0 := by
  simp only [progress, ← Finset.sum_sub_distrib, ← Finset.sum_add_distrib]
  --> ⊢ ∑ x ∈ Finset.range n, (⟪(-1) ^ 0 • (sitePos a) (path (x + 1) - path x), w (path (x + 0))⟫ - ‖(sitePos a) (path (x + 1) - path x)‖ ^ 2 / 2 + (⟪(-1) ^ 1 • (sitePos a) (path (x + 1) - path x), v (path (x + 1))⟫ - ‖(sitePos a) (path (x + 1) - path x)‖ ^ 2 / 2)) = 0
  refine Finset.sum_eq_zero fun k hk => ?_
  --> k : ℕ;  hk : k ∈ Finset.range n
  --> ⊢ ⟪(-1) ^ 0 • (sitePos a) (path (k + 1) - path k), w (path (k + 0))⟫ - ‖(sitePos a) (path (k + 1) - path k)‖ ^ 2 / 2 + (⟪(-1) ^ 1 • (sitePos a) (path (k + 1) - path k), v (path (k + 1))⟫ - ‖(sitePos a) (path (k + 1) - path k)‖ ^ 2 / 2) = 0
  rw [add_zero, eq_sub_of_add_eq' (h k (Finset.mem_range.1 hk)), add_sub_right_comm, ← map_sub]
  --> ⊢ ⟪…, (sitePos a) (path (k + 1) - path k) + v (path (k + 1))⟫ - … + … = 0
  simp only [real_inner_smul_left, inner_add_right, real_inner_self_eq_norm_sq]
  --> ⊢ (-1) ^ 0 * … + (-1) ^ 0 * ⟪(sitePos a) (path (k + 1) - path k), v (path (k + 1))⟫ - … + ((-1) ^ 1 * ⟪(sitePos a) (path (k + 1) - path k), v (path (k + 1))⟫ - ‖(sitePos a) (path (k + 1) - path k)‖ ^ 2 / 2) = 0
  ring

/-! ## Cycles -/

/-- In going from `x` to `y`, each particle `c k` takes the place of the next. -/
structure IsCycle (spin : Site d → ZMod 2) (x y : Site d → Point d) (c : ℤ → Site d) : Prop where
  finite : (range c).Finite
  ne (k : ℤ) : c (k + 1) ≠ c k
  spin_eq (k : ℤ) : spin (c (k + 1)) = spin (c k)
  place_eq (k : ℤ) : y (c k) = x (c (k + 1))

theorem IsExchange.exists_isCycle {spin : Site d → ZMod 2} {σ : Equiv.Perm (Site d)}
    (h : IsExchange spin v w σ) (hi : σ i ≠ i) : ∃ c, IsCycle spin v w c ∧ ∀ k, σ (c k) ≠ c k := by
  have next (k : ℤ) : (σ ^ (k + 1)) i = σ ((σ ^ k) i) := by rw [add_comm, zpow_one_add]; /-> ⊢ (σ * σ ^ k) i = σ ((σ ^ k) i) -/ rfl
  have moved (k : ℤ) : σ ((σ ^ k) i) ≠ (σ ^ k) i := by simpa using hi
  exact ⟨_, ⟨h.finite.subset (range_subset_iff.2 moved), fun k => next k ▸ moved k,
    fun k => next k ▸ h.spin_eq _, fun k => next k ▸ h.place_eq _⟩, moved⟩

theorem IsCycle.reverse {spin : Site d → ZMod 2} (h : IsCycle spin v w c) :
    IsCycle spin w v fun k => c (-k) where
  finite := h.finite.subset (range_comp_subset_range Neg.neg c)
  ne k := by simpa using (h.ne (-(k + 1))).symm
  spin_eq k := by simpa using (h.spin_eq (-(k + 1))).symm
  place_eq k := by simpa using (h.place_eq (-(k + 1))).symm

/-- A cycle can't go straight on for ever. -/
theorem exists_turn (finite : (range c).Finite) {j : ℤ} (ne : c (j + 1) ≠ c j) :
    ∃ k, c (k + 1) - c k = c (j + 1) - c j ∧ c (k + 1 + 1) - c (k + 1) ≠ c (j + 1) - c j := by
  by_contra! straight
  --> straight : ∀ (k : ℤ), c (k + 1) - c k = c (j + 1) - c j → c (k + 1 + 1) - c (k + 1) = c (j + 1) - c j
  --> ⊢ False
  have line (n : ℕ) :
      ∃ k, c (k + 1) - c k = c (j + 1) - c j ∧ c k = c j + n • (c (j + 1) - c j) := by
    induction n with
    --> ⊢ ∃ k, c (k + 1) - c k = c (j + 1) - c j ∧ c k = c j + 0 • (c (j + 1) - c j)
    | zero => exact ⟨j, by simp⟩
    | succ n ih =>
      --> ih : ∃ k, c (k + 1) - c k = c (j + 1) - c j ∧ c k = c j + n • (c (j + 1) - c j)
      --> ⊢ ∃ k, c (k + 1) - c k = c (j + 1) - c j ∧ c k = c j + (n + 1) • (c (j + 1) - c j)
      obtain ⟨k, step, place⟩ := ih
      --> k : ℤ;  step : c (k + 1) - c k = c (j + 1) - c j;  place : c k = c j + n • (c (j + 1) - c j)
      exact ⟨k + 1, straight k step, by
        --> ⊢ c (k + 1) = c j + (n + 1) • (c (j + 1) - c j)
        rw [succ_nsmul, ← add_assoc, ← place, ← step, add_sub_cancel]⟩
  exact infinite_of_injective_forall_mem (s := range c) ((add_right_injective (c j)).comp
    (injective_nsmul_iff_not_isOfFinAddOrder.2
      (not_isOfFinAddOrder_of_isAddTorsionFree (sub_ne_zero.2 ne))))
    (fun n => (line n).imp fun _ => And.right) finite

theorem exists_longest_step (finite : (range c).Finite) (f : Site d → ℝ) :
    ∃ j, ∀ k, f (c (k + 1) - c k) ≤ f (c (j + 1) - c j) := by
  simpa using exists_max_image (range fun k => c (k + 1) - c k) f
    ((finite.image2 (· - ·) finite).subset
      (range_subset_iff.2 fun _ => mem_image2_of_mem (mem_range_self _) (mem_range_self _)))
    (range_nonempty _)

/-- The steps of a cycle of more than two sites, with a suitable start and direction. `H` has one of
each two opposite steps. -/
structure IsItinerary (a : Fin d → Point d) (H : Set (Site d)) (s : ℕ → Site d) : Prop where
  mem (k : ℕ) : s k ∈ H ∨ -s k ∈ H
  first_mem : s 0 ∈ H
  first_longest (k : ℕ) : ‖sitePos a (s k)‖ ≤ ‖sitePos a (s 0)‖
  turn : s 1 ≠ s 0
  onward (k : ℕ) : s (k + 1) ≠ -s k

/-- Every exchange with displacements of at most `U` is that of a pair whose difference is in `H`,
or follows one of the paths `t < count`. Each path passes through the origin. -/
structure Unavoidable (a : Fin d → Point d) (spin : Site d → ZMod 2) (U : ℝ) (H : Set (Site d))
    (count : ℕ) (length : ℕ → ℕ) (path : ℕ → ℕ → Site d) : Prop where
  steps : ∀ i ≠ 0, spin i = 0 → ‖sitePos a i‖ ≤ 2 * U → i ∈ H ∨ -i ∈ H
  origin : ∀ t < count, ∃ k ≤ length t, path t k = 0
  starts (s : ℕ → Site d) :
    IsItinerary a H s → ∃ t < count, ∀ k < length t, path t (k + 1) - path t k = s k

/-- What the tests have to enforce. -/
structure Passes (a : Fin d → Point d) (U : ℝ) (H : Set (Site d)) (count : ℕ) (length : ℕ → ℕ)
    (path : ℕ → ℕ → Site d) (v w : Site d → Point d) : Prop where
  bounded : ‖v 0‖ ≤ U
  pairs : ∀ i ∈ H, bond a i v ≠ -bond a i w
  paths : ∀ t < count, ¬Follows a (path t) (length t) v w

variable {spin : Site d →+ ZMod 2} {H : Set (Site d)} {count : ℕ} {length : ℕ → ℕ}
  {path : ℕ → ℕ → Site d}

/-- There is no exchange whose longest step is in `H`. -/
theorem Unavoidable.longest_notMem (h : Unavoidable a spin U H count length path)
    (hc : IsCycle spin (fun i => sitePos a i + v i) (fun i => sitePos a i + w i) c)
    (passes : ∀ k, Passes a U H count length path (fun i => v (c k + i)) fun i => w (c k + i))
    {j : ℤ} (short : ‖sitePos a (c (j + 1) - c j)‖ ≤ 2 * U)
    (longest : ∀ k, ‖sitePos a (c (k + 1) - c k)‖ ≤ ‖sitePos a (c (j + 1) - c j)‖) :
    c (j + 1) - c j ∉ H := by
  intro first
  --> first : c (j + 1) - c j ∈ H  ⊢ False
  have mem (k) :=
    h.steps _ (sub_ne_zero.2 (hc.ne k)) (by simp [hc.spin_eq]) ((longest k).trans short)
  --> mem : ∀ (k : ℤ), c (k + 1) - c k ∈ H ∨ -(c (k + 1) - c k) ∈ H
  have onward (k) : c (k + 1 + 1) ≠ c k := fun back => by
    --> k : ℤ;  back : c (k + 1 + 1) = c k
    have there := hc.place_eq k
    --> there : (sitePos a) (c k) + w (c k) = (sitePos a) (c (k + 1)) + v (c (k + 1))
    have here := back ▸ hc.place_eq (k + 1)
    --> here : (sitePos a) (c (k + 1)) + w (c (k + 1)) = (sitePos a) (c k) + v (c k)
    refine (mem k).elim ((passes k).pairs _ · ?_) ((passes (k + 1)).pairs _ · ?_) <;>
      simp only [bond, neg_sub, add_sub_cancel, add_zero, map_sub]
    --> x✝ : c (k + 1) - c k ∈ H
    --> ⊢ (sitePos a) (c (k + 1)) - (sitePos a) (c k) + (v (c (k + 1)) - v (c k)) = -((sitePos a) (c (k + 1)) - (sitePos a) (c k) + (w (c (k + 1)) - w (c k)))
    · linear_combination (norm := abel) here - there
    --> x✝ : -(c (k + 1) - c k) ∈ H
    --> ⊢ (sitePos a) (c k) - (sitePos a) (c (k + 1)) + (v (c k) - v (c (k + 1))) = -((sitePos a) (c k) - (sitePos a) (c (k + 1)) + (w (c k) - w (c (k + 1))))
    · linear_combination (norm := abel) there - here
  obtain ⟨j, same, turn⟩ := exists_turn hc.finite (hc.ne j)
  --> short : ‖(sitePos a) (c (j✝ + 1) - c j✝)‖ ≤ 2 * U
  --> longest : ∀ (k : ℤ), ‖(sitePos a) (c (k + 1) - c k)‖ ≤ ‖(sitePos a) (c (j✝ + 1) - c j✝)‖
  --> first : c (j✝ + 1) - c j✝ ∈ H;  same : c (j + 1) - c j = c (j✝ + 1) - c j✝
  --> turn : c (j + 1 + 1) - c (j + 1) ≠ c (j✝ + 1) - c j✝
  rw [← same] at first longest turn
  --> longest : ∀ (k : ℤ), ‖(sitePos a) (c (k + 1) - c k)‖ ≤ ‖(sitePos a) (c (j + 1) - c j)‖
  --> first : c (j + 1) - c j ∈ H;  turn : c (j + 1 + 1) - c (j + 1) ≠ c (j + 1) - c j
  obtain ⟨t, ht, steps⟩ := h.starts (fun k => c (j + k + 1) - c (j + k)) ⟨fun _ => mem _,
    by simpa using first, fun k => by simpa using longest (j + k), by simpa using turn,
    fun k => by simpa [← add_assoc] using onward (j + k)⟩
  --> t : ℕ;  ht : t < count
  --> steps : ∀ k < length t, path t (k + 1) - path t k = c (j + ↑k + 1) - c (j + ↑k)
  have along (k) (hk : k ≤ length t) : c (j + k) = c j - path t 0 + path t k := by
    induction k with
    --> hk : 0 ≤ length t  ⊢ c (j + ↑0) = c j - path t 0 + path t 0
    | zero => simp
    | succ k ih =>
      --> ih : k ≤ length t → c (j + ↑k) = c j - path t 0 + path t k;  hk : k + 1 ≤ length t
      --> ⊢ c (j + ↑(k + 1)) = c j - path t 0 + path t (k + 1)
      rw [Nat.cast_succ, ← add_assoc]
      --> ⊢ c (j + ↑k + 1) = c j - path t 0 + path t (k + 1)
      linear_combination ih (by omega) - steps k hk
  obtain ⟨m, hm, origin⟩ := h.origin t ht
  --> m : ℕ;  hm : m ≤ length t;  origin : path t m = 0
  refine (passes (j + m)).paths t ht fun k hk => ?_
  --> k : ℕ;  hk : k < length t
  --> ⊢ (sitePos a) (path t k) + (fun i => w (c (j + ↑m) + i)) (path t k) = (sitePos a) (path t (k + 1)) + (fun i => v (c (j + ↑m) + i)) (path t (k + 1))
  have := hc.place_eq (j + k)
  --> this : (sitePos a) (c (j + ↑k)) + w (c (j + ↑k)) = (sitePos a) (c (j + ↑k + 1)) + v (c (j + ↑k + 1))
  rw [add_assoc j, ← Nat.cast_succ, along _ hk, along _ hk.le] at this
  --> this : (sitePos a) (c j - path t 0 + path t k) + w (c j - path t 0 + path t k) = (sitePos a) (c j - path t 0 + path t k.succ) + v (c j - path t 0 + path t k.succ)
  simpa [along m hm, origin, add_assoc] using this

/-- **The tests suffice.** Testing an unavoidable set of paths excludes every exchange. -/
theorem Unavoidable.separates (h : Unavoidable a spin U H count length path) : Separates a spin
    fun v w => Passes a U H count length path v w ∧ Passes a U H count length path w v := by
  refine fun v w σ each hσ => Equiv.ext fun i => by_contra fun hi => ?_
  --> v w : Site d → Point d;  σ : Equiv.Perm (Site d)
  --> each : ∀ (j : Site d), σ j ≠ j → (fun v w => Passes a U H count length path v w ∧ Passes a U H count length path w v) (fun i => v (j + i)) fun i => w (j + i)
  --> hσ : IsExchange (⇑spin) (fun i => (sitePos a) i + v i) (fun i => (sitePos a) i + w i) σ;  i : Site d
  --> hi : ¬σ i = 1 i  ⊢ False
  obtain ⟨c, hc, moved⟩ := hσ.exists_isCycle hi
  --> c : ℤ → Site d;  hc : IsCycle (⇑spin) (fun i => (sitePos a) i + v i) (fun i => (sitePos a) i + w i) c
  --> moved : ∀ (k : ℤ), σ (c k) ≠ c k
  have passes (k) := each _ (moved k)
  --> passes : ∀ (k : ℤ), (fun v w => Passes a U H count length path v w ∧ Passes a U H count length path w v) (fun i => v (c k + i)) fun i => w (c k + i)
  obtain ⟨j, longest⟩ := exists_longest_step hc.finite (‖sitePos a ·‖)
  --> j : ℤ;  longest : ∀ (k : ℤ), ‖(sitePos a) (c (k + 1) - c k)‖ ≤ ‖(sitePos a) (c (j + 1) - c j)‖
  have short : ‖sitePos a (c (j + 1) - c j)‖ ≤ 2 * U := by
    rw [map_sub, sub_eq_sub_iff_add_eq_add.2 ((hc.place_eq j).symm.trans (add_comm ..)), two_mul]
    --> ⊢ ‖w (c j) - v (c (j + 1))‖ ≤ U + U
    simpa using norm_sub_le_of_le (passes j).2.bounded (passes (j + 1)).1.bounded
  refine (h.steps _ (sub_ne_zero.2 (hc.ne j)) (by simp [hc.spin_eq]) short).elim
    (h.longest_notMem hc (fun k => (passes k).1) short longest) ?_
  --> ⊢ -(c (j + 1) - c j) ∈ H → False
  simpa using h.longest_notMem hc.reverse (fun k => (passes (-k)).2) (j := -(j + 1))
    (by simpa [norm_sub_rev] using short) fun k => by simpa [norm_sub_rev] using longest (-(k + 1))

/-! ## The upper bound -/

variable {Ω : Type*} [MeasurableSpace Ω] {P : Measure Ω} {u : Ω → Site d → Point d}

/-- With the given mean recoil and loss, a test of the sites `W` bounds the displacements by `U` and
excludes all exchanges. -/
def CanIdentify (P : Measure Ω) (u : Ω → Site d → Point d) (a : Fin d → Point d)
    (spin : Site d → ZMod 2) (W : Finset (Site d)) (U cost loss : ℝ) : Prop :=
  ∃ Q, Affords P u W Q cost loss ∧ (∀ v, Q v v → ‖v 0‖ ≤ U) ∧ Separates a spin Q

/-- **The upper bound**, if every particle that fails a test is discarded. The crystal must be
denser than the background by the fraction `loss`. -/
theorem CanIdentify.energyBelow [IsProbabilityMeasure P] {e : Fin d → Point d}
    {D : Set (Site d)} {B : Finset (Site d)} {T V b cost loss : ℝ}
    (tests : CanIdentify P u a spin W U cost loss) (h : IsCrystalState P u D T) (hd : d ∈ Icc 2 3)
    (ha : 0 < cellVolume a) (he : 0 < cellVolume e) (zero : 0 ∈ W)
    (denser : filling a e < 1 - loss) (apart : ∀ i ∉ B, ∀ j ∈ W, ∀ k ∈ W, i + (j - k) ∉ D)
    (hV : PotentialLe P u a B U (filling a e) V) (hb : T + cost + V < filling a e * b) :
    EnergyBelow e (· / 2) b := by
  obtain ⟨Q, tests, bounded, separates⟩ := tests
  --> Q : (Site d → Point d) → (Site d → Point d) → Prop;  tests : Affords P u W Q cost loss
  --> bounded : ∀ (v : Site d → Point d), Q v v → ‖v 0‖ ≤ U;  separates : Separates a (⇑spin) Q
  obtain ⟨O, _, χ, A, hχ, kicks, field, neutral, hQ⟩ :=
    h.exists_chargeField (q := filling a e) tests bounded zero ⟨div_pos ha he, denser.le⟩ apart
  --> O : Type;  w✝ : Fintype O;  χ : O → Config d W.card → ℝ;  A : Set O;  hχ : IsMeasurement χ
  --> kicks : ∫ (ω : Ω), recoil χ (u ω ∘ numbering W) ∂P ≤ cost
  --> field : IsChargeField P (fun ω => survival (numbering W) χ A (u ω)) u B U
  --> neutral : ∫ (ω : Ω), survival (numbering W) χ A (u ω) 0 ∂P = filling a e
  --> hQ : ∀ o ∈ A, ∀ (v w : Site d → Point d), χ o (v ∘ numbering W) ≠ 0 → χ o (w ∘ numbering W) ≠ 0 → Q v w
  obtain ⟨Φ, cavity, cont, energy⟩ := field.siteEnergy_le hd.1 neutral hV
  --> Φ : Point d → ℝ;  cavity : IsCavityBound a B (2 * U) Φ;  cont : Continuous Φ
  --> energy : siteEnergy a P (fun ω => survival (numbering W) χ A (u ω)) u B Φ ≤ V
  have detector : IsDetector a spin (numbering W) χ (A \ ∅) :=
    ⟨hχ, numbering_injective W, (range_numbering W).ge zero,
      separates.imp fun v w ⟨o, ho, hv, hw⟩ => hQ o ho.1 v w hv hw⟩
  refine h.energyBelow (price := 0) hd ha
    ((div_lt_one he).1 (denser.trans_le (sub_le_self _ tests.loss_nonneg))) detector
    (by simp [Loosens]) field neutral cavity cont ?_
  --> ⊢ T + (∫ (ω : Ω), toll χ ∅ 0 (u ω ∘ numbering W) ∂P + siteEnergy a P (fun ω => survival (numbering W) χ A (u ω)) u B Φ) < filling a e * b
  simp only [toll, zero_mul, add_zero]
  --> ⊢ T + (∫ (ω : Ω), recoil χ (u ω ∘ numbering W) ∂P + …) < filling a e * b
  linarith

/-- The tests of one displacement, of the pairs and of the paths together identify the particles. -/
theorem Unavoidable.canIdentify (h : Unavoidable a spin U H count length path)
    {c₁ c₂ c₃ l₁ l₂ l₃ : ℝ} (bounded : Affords P u W (fun v _ => ‖v 0‖ ≤ U) c₁ l₁)
    (pairs : Affords P u W (fun v w => ∀ i ∈ H, bond a i v ≠ -bond a i w) c₂ l₂)
    (paths : Affords P u W (fun v w => ∀ t < count, ¬Follows a (path t) (length t) v w) c₃ l₃) :
    CanIdentify P u a spin W U (c₁ + c₂ + c₃) (l₁ + l₂ + l₃) :=
  ⟨_, ((bounded.and pairs).and paths).imp
    fun _ _ h h' => ⟨⟨h.1.1, h.1.2, h.2⟩, h'.1.1, h'.1.2, h'.2⟩,
    fun _ h => h.1.bounded, h.separates⟩

theorem affords_not_follows {path : ℕ → Site d} {cost loss : ℕ → ℝ} (h :
      ∀ side < 2, Affords P u W (fun v _ => progress a path n side v < 0) (cost side) (loss side)) :
    Affords P u W (fun v w => ¬Follows a path n v w) (∑ side ∈ .range 2, cost side)
      (∑ side ∈ .range 2, loss side) :=
  (Affords.all fun side hs => h side (Finset.mem_range.1 hs)).imp
    fun _ _ hv hw follows => (add_neg (hw 0 (by simp)) (hv 1 (by simp))).ne follows.progress_add

/-- A displacement is bounded by testing both signs of each coordinate. -/
theorem affords_norm_le {cost loss : Fin d → ℝ} (hU : 0 ≤ U)
    (h : ∀ k, ∀ side < 2, Affords P u W (fun v _ => (-1) ^ side * v 0 k < U) (cost k) (loss k)) :
    Affords P u W (fun v _ => ‖v 0‖ ≤ √d * U) (∑ k, 2 * cost k) (∑ k, 2 * loss k) := by
  simp only [two_mul]
  --> ⊢ Affords P u W (fun v x => ‖v 0‖ ≤ √↑d * U) (∑ x, (cost x + cost x)) (∑ x, (loss x + loss x))
  refine (Affords.all fun k _ => (h k 0 two_pos).and (h k 1 one_lt_two)).imp fun v _ hv _ => ?_
  --> v x✝¹ : Site d → Point d
  --> hv : ∀ t ∈ Finset.univ, (-1) ^ 0 * (v 0).ofLp t < U ∧ (-1) ^ 1 * (v 0).ofLp t < U
  --> x✝ : ∀ t ∈ Finset.univ, (-1) ^ 0 * (x✝¹ 0).ofLp t < U ∧ (-1) ^ 1 * (x✝¹ 0).ofLp t < U
  --> ⊢ ‖v 0‖ ≤ √↑d * U
  have cube (k) : ‖v 0 k‖ ≤ U := by
    obtain ⟨_, _⟩ := hv k (Finset.mem_univ k)
    --> left✝ : (-1) ^ 0 * (v 0).ofLp k < U;  right✝ : (-1) ^ 1 * (v 0).ofLp k < U
    exact abs_le.2 ⟨by linarith, by linarith⟩
  grw [EuclideanSpace.norm_eq, cube]
  --> ⊢ √(∑ i, U ^ 2) ≤ √↑d * U
  simp [hU]

-- Left out here: 11 repetitive declarations (IsNormal, normalDensity, normalDensity_nonneg, …, integral_pow_add_two).
end Jellium.Crystal
end Crystal.Cycles
section Crystal.Tails
open MeasureTheory ProbabilityTheory Set Real
namespace Jellium.Crystal
variable {Ω : Type*} [MeasurableSpace Ω] {P : Measure Ω} {X : Ω → ℝ} {f f' : ℝ → ℝ} {v s δ : ℝ}

theorem normalDensity_add_le (hv : 0 < v) (t s : ℝ) :
    normalDensity v (t + s) ≤ normalDensity v s * exp (-(s / v * t)) := by
  rw [normalDensity, normalDensity, div_mul_eq_mul_div, ← exp_add]
  --> ⊢ rexp (-((t + s) ^ 2 / (2 * v))) / √(2 * π * v) ≤ rexp (-(s ^ 2 / (2 * v)) + -(s / v * t)) / √(2 * π * v)
  gcongr
  --> ⊢ -((t + s) ^ 2 / (2 * v)) ≤ -(s ^ 2 / (2 * v)) + -(s / v * t)
  field_simp
  --> ⊢ -(t + s) ^ 2 ≤ s * (-s + -(t * 2))
  linarith [sq_nonneg t]

theorem alarm_le_exp {κ τ : ℝ} (hκ : 0 < κ) (h : τ ∈ Icc 0 κ) (t : ℝ) :
    alarm κ t ≤ exp (τ / κ) * exp (τ * t) := by
  rw [← exp_add, div_eq_mul_inv, ← mul_add]
  --> ⊢ alarm κ t ≤ rexp (τ * (κ⁻¹ + t))
  rcases le_total 0 (κ⁻¹ + t) with ht | ht
  --> ht : 0 ≤ κ⁻¹ + t
  · exact min_le_of_left_le (one_le_exp (mul_nonneg h.1 ht))
  --> ht : κ⁻¹ + t ≤ 0
  · grw [alarm, min_le_right, ← mul_le_mul_of_nonpos_right h.2 ht, mul_add, mul_inv_cancel₀ hκ.ne',
      exp_add, ← exp_one_gt_d9]
    --> ⊢ 5 / 2 * rexp (κ * t) ≤ 2.7182818283 * rexp (κ * t)
    gcongr
    --> ⊢ 5 / 2 ≤ 2.7182818283
    norm_num

/-- The mean recoil from asking whether a normal variable is below `s`, with a steepness that
exceeds the density's by `δ`. -/
noncomputable def meanKick (v s δ : ℝ) : ℝ := normalDensity v s * (5 / 16 * (s / v + δ) ^ 2 / δ)

/-- The probability that the answer is "no". -/
noncomputable def meanAlarm (v s δ : ℝ) : ℝ :=
  normalDensity v s * (exp (s / v / (s / v + δ)) * (1 / δ + 1 / (s / v)))

theorem MeanLe.mul_indep {Y : Ω → ℝ} {x y : ℝ} (hX : MeanLe P X x) (hY : MeanLe P Y y)
    (indep : IndepFun X Y P) (posX : 0 ≤ X) (posY : 0 ≤ Y) :
    MeanLe P (fun ω => X ω * Y ω) (x * y) :=
  ⟨indep.integrable_mul hX.1 hY.1, (indep.integral_fun_mul_eq_mul_integral hX.1.1 hY.1.1).trans_le
    (mul_le_mul hX.2 hY.2 (integral_nonneg posY) ((integral_nonneg posX).trans hX.2))⟩

namespace IsNormal

variable (h : IsNormal P X v)
include h

theorem hasLaw : HasLaw X (gaussianReal 0 v.toNNReal) P := ⟨h.measurable.aemeasurable, h.map_eq⟩

theorem variance_eq : Var[X; P] = v := by simp [h.hasLaw.variance_eq, h.nonneg]

/-- A bound on a mean, if the function times the tangent of the density lies below a peak at `c`
with exponential sides. -/
theorem meanLe_of_peak (hv : 0 < v) (hf : Measurable f) (pos : ∀ t, 0 ≤ f t) {A B η : ℝ} (c : ℝ)
    (hδ : 0 < δ) (hη : 0 < η) (left : ∀ t ≤ c, f t ≤ A * exp (δ * (t - c) + s / v * t))
    (right : ∀ t > c, f t ≤ B * exp (-η * (t - c) + s / v * t)) :
    MeanLe P (fun ω => f (X ω - s)) (normalDensity v s * (A / δ + B / η)) := by
  let peak := (Iic 0).piecewise (fun t => A * exp (δ * t)) fun t => B * exp (-η * t)
  have h₁ := (integrableOn_exp_mul_Iic hδ 0).const_mul A
  --> h₁ : Integrable (fun x => A * rexp (δ * x)) (ℙ.restrict (Iic 0))
  have h₂ := (integrableOn_exp_mul_Ioi (neg_lt_zero.2 hη) 0).const_mul B
  --> h₂ : Integrable (fun x => B * rexp (-η * x)) (ℙ.restrict (Ioi 0))
  rw [← compl_Iic] at h₂
  --> h₂ : Integrable (fun x => B * rexp (-η * x)) (ℙ.restrict (Iic 0)ᶜ)
  have int : Integrable fun x => normalDensity v s * peak (x - (c + s)) :=
    ((Integrable.piecewise nullMeasurableSet_Iic h₁ h₂).comp_sub_right _).const_mul _
  have le (x) : ‖normalDensity v x * f (x - s)‖ ≤ normalDensity v s * peak (x - (c + s)) := by
    obtain ⟨t, rfl⟩ := add_right_surjective s x
    --> t : ℝ
    --> ⊢ ‖normalDensity v ((fun x => x + s) t) * f ((fun x => x + s) t - s)‖ ≤ normalDensity v s * peak ((fun x => x + s) t - (c + s))
    have := pos t
    --> this : 0 ≤ f t
    grw [add_sub_cancel_right, norm_of_nonneg (mul_nonneg (normalDensity_nonneg ..) this),
      normalDensity_add_le hv, mul_assoc, add_sub_add_right_eq_sub]
    --> ⊢ normalDensity v s * (rexp (-(s / v * t)) * f t) ≤ normalDensity v s * peak (t - c)
    refine mul_le_mul_of_nonneg_left ?_ (normalDensity_nonneg ..)
    --> ⊢ rexp (-(s / v * t)) * f t ≤ peak (t - c)
    rw [exp_neg, inv_mul_le_iff₀' (exp_pos _)]
    --> ⊢ f t ≤ peak (t - c) * rexp (s / v * t)
    rcases le_or_gt t c with ht | ht
    --> ht : t ≤ c
    · simpa [peak, ht, exp_add, mul_assoc] using left t ht
    --> ht : c < t
    · simpa [peak, ht, exp_add, mul_assoc] using right t ht
  have meas : Measurable fun x => f (x - s) := by fun_prop
  refine ⟨(h.integrable_comp hv meas).2 (int.mono'
    (Measurable.aestronglyMeasurable (by unfold normalDensity; fun_prop)) (.of_forall le)), ?_⟩
  --> ⊢ ∫ (ω : Ω), f (X ω - s) ∂P ≤ normalDensity v s * (A / δ + B / η)
  refine (le_norm_self _).trans ?_
  --> ⊢ ‖∫ (ω : Ω), f (X ω - s) ∂P‖ ≤ normalDensity v s * (A / δ + B / η)
  grw [h.integral_comp hv meas, norm_integral_le_of_norm_le int (.of_forall le), integral_const_mul,
    integral_sub_right_eq_self, integral_piecewise measurableSet_Iic h₁ h₂, compl_Iic,
    integral_const_mul, integral_const_mul, integral_exp_mul_Iic hδ,
    integral_exp_mul_Ioi (neg_lt_zero.2 hη)]
  --> ⊢ normalDensity v s * (A * (rexp (δ * 0) / δ) + B * (-rexp (-η * 0) / -η)) ≤ normalDensity v s * (A / δ + B / η)
  simp [div_eq_mul_inv]

theorem meanLe_kick (hv : 0 < v) (hδ : 0 < δ) :
    MeanLe P (fun ω => kick (s / v + δ) (X ω - s)) (meanKick v s δ) := by
  simpa [meanKick] using h.meanLe_of_peak (s := s) (A := 5 / 16 * (s / v + δ) ^ 2) (B := 0) hv
    (measurable_kick (s / v + δ)) (kick_nonneg _) 0 hδ hδ
    (fun t _ => (kick_le_exp le_rfl t).trans_eq (by ring_nf))
    fun t ht => by simp [kick, ht.le.not_gt]

theorem meanLe_alarm (hv : 0 < v) (hs : 0 < s) (hδ : 0 < δ) :
    MeanLe P (fun ω => alarm (s / v + δ) (X ω - s)) (meanAlarm v s δ) := by
  have hκ : 0 < s / v + δ := by positivity
  rw [meanAlarm, mul_add, mul_one_div, mul_one_div]
  --> ⊢ MeanLe P … (normalDensity v s * (rexp (s / v / (s / v + δ)) / δ + rexp (s / v / (s / v + δ)) / (s / v)))
  refine h.meanLe_of_peak hv (measurable_alarm _) (alarm_nonneg _) (-(s / v + δ)⁻¹) hδ
    (div_pos hs hv) (fun t _ => (alarm_le_exp hκ ⟨hκ.le, le_rfl⟩ t).trans_eq ?_)
    fun t _ => (alarm_le_exp hκ ⟨le_rfl, hκ.le⟩ t).trans_eq ?_
  --> t : ℝ;  x✝ : t ≤ -(s / v + δ)⁻¹
  --> ⊢ rexp ((s / v + δ) / (s / v + δ)) * rexp ((s / v + δ) * t) = rexp (s / v / (s / v + δ)) * rexp (δ * (t - -(s / v + δ)⁻¹) + s / v * t)
  all_goals
    simp only [← exp_add]
    ring_nf

theorem meanLe_exp_neg_abs (hv : 0 < v) (r : ℝ) :
    MeanLe P (fun ω => exp (-|r + X ω|)) (normalDensity v 0 * 2) := by
  simpa [one_add_one_eq_two] using h.meanLe_of_peak (f := fun t => exp (-|r + t|)) (s := 0) (A := 1)
    (B := 1) hv (by fun_prop) (fun _ => exp_nonneg _) (-r) one_pos one_pos
    (fun t _ => by rw [one_mul, exp_le_exp, zero_div]; /-> t : ℝ;  x✝ : t ≤ -r  ⊢ -|r + t| ≤ 1 * (t - -r) + 0 * t -/ linarith [neg_abs_le (r + t)])
    fun t _ => by rw [one_mul, exp_le_exp, zero_div]; /-> t : ℝ;  x✝ : t > -r  ⊢ -|r + t| ≤ -1 * (t - -r) + 0 * t -/ linarith [le_abs_self (r + t)]

variable [IsProbabilityMeasure P]

/-- The mean of a Gaussian function of a normal variable. -/
theorem integral_gaussian (r : ℝ) :
    ∫ ω, exp (-((r + X ω) ^ 2 / 2)) ∂P = exp (-(r ^ 2 / (1 + v) / 2)) / √(1 + v) := by
  rcases h.nonneg.eq_or_lt with hv | hv
  --> hv : 0 = v
  · exact integral_eq_const ((h.ae_eq_zero hv).mono (by simp +contextual [← hv]))
  --> hv : 0 < v
  have square (x) : normalDensity v x * exp (-((r + x) ^ 2 / 2)) = exp (-(r ^ 2 / (1 + v) / 2)) /
      √(2 * π * v) * exp (-((1 + v) / (2 * v)) * (x + r * v / (1 + v)) ^ 2) := by
    simp only [normalDensity, div_mul_eq_mul_div, ← exp_add]
    --> ⊢ rexp (-(x ^ 2 / (2 * v)) + -((r + x) ^ 2 / 2)) / √(2 * π * v) = rexp (-(r ^ 2 / (1 + v) / 2) + -((1 + v) / (2 * v)) * (x + r * v / (1 + v)) ^ 2) / √(2 * π * v)
    congr 2
    --> ⊢ -(x ^ 2 / (2 * v)) + -((r + x) ^ 2 / 2) = -(r ^ 2 / (1 + v) / 2) + …
    field_simp
    --> ⊢ (-x ^ 2 + -(v * (r + x) ^ 2)) * (1 + v) = -(v * r ^ 2) + -(x * (1 + v) + v * r) ^ 2
    ring
  rw [h.integral_comp (f := fun x => exp (-((r + x) ^ 2 / 2))) hv (by fun_prop), funext square,
    integral_const_mul, integral_add_right_eq_self fun x => exp (_ * x ^ 2),
    _root_.integral_gaussian,
    show π / ((1 + v) / (2 * v)) = 2 * π * v / (1 + v) by field_simp, sqrt_div (by positivity)]
  --> ⊢ rexp (-(r ^ 2 / (1 + v) / 2)) / √(2 * π * v) * (√(2 * π * v) / √(1 + v)) = …
  field_simp

/-- Completing a square bounds the kinetic energy of one coordinate. -/
theorem integral_localKinetic_le (hf : ∀ x, HasDerivAt f (f' x) x) (h₀ : BddCont f)
    (h₁ : BddCont f') : ∫ ω, -(v * f' (X ω)) - f (X ω) ^ 2 ∂P ≤ v / 4 := by
  have int {g} (hg : BddCont g) := hg.integrable (P := P) h.measurable
  --> int : ∀ {g : ℝ → ℝ}, BddCont g → Integrable (fun ω => g (X ω)) P
  have mixed : Integrable (fun ω => X ω * f (X ω)) P :=
    h.hasLaw.hasGaussianLaw.memLp_two.integrable_mul (h₀.memLp h.measurable 2)
  have := integral_mono (mixed.fun_neg.sub' (int (h₀.pow 2))) ((h.integrable_pow 2).div_const 4)
    fun ω => by linarith [sq_nonneg (f (X ω) + X ω / 2)]
  --> this : ∫ (x : Ω), -(X x * f (X x)) - f (X x) ^ 2 ∂P ≤ ∫ (x : Ω), X x ^ 2 / 4 ∂P
  rw [integral_sub mixed.fun_neg (int (h₀.pow 2)), integral_neg,
    h.integral_mul_comp hf (int h₀) mixed (int h₁), integral_div, h.integral_pow_add_two] at this
  --> this : -(v * ∫ (ω : Ω), f' (X ω) ∂P) - ∫ (a : Ω), f (X a) ^ 2 ∂P ≤ v * ((↑0 + 1) * ∫ (ω : Ω), X ω ^ 0 ∂P) / 4
  rw [integral_sub ((int h₁).const_mul v).fun_neg (int (h₀.pow 2)), integral_neg,
    integral_const_mul]
  --> ⊢ -(v * ∫ (a : Ω), f' (X a) ∂P) - ∫ (a : Ω), f (X a) ^ 2 ∂P ≤ v / 4
  simpa using this

end IsNormal

/-- The price of enforcing that a normal variable stays below `s`. -/
theorem IsObservable.affords_normal {d : ℕ} {ι : Type*} {W : Finset ι} {f : (ι → Point d) → ℝ}
    {g : ℝ} {u : Ω → ι → Point d} (hf : IsObservable W (f · - s) g)
    (h : IsNormal P (fun ω => f (u ω)) v) (hv : 0 < v) (hs : 0 < s) (hδ : 0 < δ) :
    Affords P u W (fun v _ => f v - s < 0) (g * meanKick v s δ) (meanAlarm v s δ) :=
  ⟨_, _, hf.enforces_neg (κ := s / v + δ) (by positivity),
    by simpa only [mul_comm g] using (h.meanLe_kick hv hδ).const_mul hf.nonneg,
    h.meanLe_alarm hv hs hδ⟩

end Jellium.Crystal

end Crystal.Tails

section Crystal.Isonormal

/-! # Jointly normal variables

We describe jointly normal variables by vectors, whose inner products are their covariances. Then
orthogonal means independent. The kinetic energy of a normal configuration is bounded by any dual
family of vectors, so that no matrix has to be inverted. The mean of `1 / r` is bounded by a finite
sum of the means of Gaussians. -/

open MeasureTheory ProbabilityTheory Set Real Matrix
open scoped RealInnerProductSpace NNReal

namespace Jellium.Crystal

variable {d N : ℕ} {Ω H ι κ : Type*} [MeasurableSpace Ω] {P : Measure Ω} [NormedAddCommGroup H]
  [InnerProductSpace ℝ H] {Z : H →ₗ[ℝ] Ω → ℝ} {v : ℝ}

/-- `Z` maps each vector to a normal variable, whose standard deviation is the vector's length. -/
def IsIsonormal (P : Measure Ω) (Z : H →ₗ[ℝ] Ω → ℝ) : Prop := ∀ x, IsNormal P (Z x) (‖x‖ ^ 2)

/-- The random point whose coordinates are described by the vectors `x`. -/
def normalPoint (Z : H →ₗ[ℝ] Ω → ℝ) (x : Fin d → H) (ω : Ω) : Point d := .toLp 2 fun k => Z (x k) ω

/-- The vector that describes the inner product of that point with `p`. -/
def component (p : Point d) (x : Fin d → H) : H := ∑ k, p k • x k

omit [MeasurableSpace Ω] in
theorem inner_normalPoint (p : Point d) (x : Fin d → H) (ω : Ω) :
    ⟪p, normalPoint Z x ω⟫ = Z (component p x) ω := by
  simp [normalPoint, component, PiLp.inner_apply, mul_comm]

theorem inner_component (p q : Point d) (x y : Fin d → H) :
    ⟪component p x, component q y⟫ = ∑ k, ∑ l, p k * (⟪x k, y l⟫ * q l) := by
  simp only [component, sum_inner]
  --> ⊢ ∑ i, ⟪p.ofLp i • x i, ∑ x, q.ofLp x • y x⟫ = ∑ x_1, ∑ x_2, p.ofLp x_1 * (⟪x x_1, y x_2⟫ * q.ofLp x_2)
  simp only [inner_sum, real_inner_smul_left]
  --> ⊢ ∑ x_1, ∑ x_2, p.ofLp x_1 * ⟪x x_1, q.ofLp x_2 • y x_2⟫ = …
  simp only [inner_smul_right, mul_comm (q _)]

/-- The mean of `exp (-τ * ‖r‖ ^ 2)`, if `r` is normal with the mean `R` and the covariance `S`. -/
noncomputable def gaussianMean (R : Point d) (S : Matrix (Fin d) (Fin d) ℝ) (τ : ℝ) : ℝ :=
  exp (-(τ * (R ⬝ᵥ (1 + (2 * τ) • S)⁻¹ *ᵥ R))) / √(1 + (2 * τ) • S).det

/-- The integral of `G (t ^ 2)` from `t 0` to `t n`, if `G` is linear between the nodes. -/
noncomputable def chordRule (n : ℕ) (t : ℕ → ℝ) (G : ℝ → ℝ) : ℝ :=
  ∑ j ∈ .range n, (t (j + 1) - t j) / (3 * (t (j + 1) + t j)) *
    ((2 * t (j + 1) + t j) * G (t j ^ 2) + (t (j + 1) + 2 * t j) * G (t (j + 1) ^ 2))

/-- By convexity in `t ^ 2`, the rule overestimates the integral of a Gaussian. -/
theorem ewaldLong_le_chordRule {n : ℕ} {t : ℕ → ℝ} (zero : t 0 = 0)
    (ht : ∀ j < n, 0 ≤ t j ∧ t j < t (j + 1)) (top : 0 ≤ t n) (r : Point d) :
    ewaldLong (t n) r ≤ 2 / √π * chordRule n t fun τ => exp (-τ * ‖r‖ ^ 2) := by
  have int {f : ℝ → ℝ} (hf : Continuous f) (a b) := hf.intervalIntegrable (μ := volume) a b
  --> int : ∀ {f : ℝ → ℝ}, Continuous f → ∀ (a b : ℝ), IntervalIntegrable f ℙ a b
  rw [ewaldLong, coulombBand, ← intervalIntegral.integral_of_le top, ← zero, chordRule,
    ← intervalIntegral.sum_integral_adjacent_intervals fun _ _ => int (by fun_prop) _ _]
  --> ⊢ 2 / √π * ∑ k ∈ Finset.range n, ∫ (x : ℝ) in t k..t (k + 1), rexp (-x ^ 2 * ‖r‖ ^ 2) ≤ 2 / √π * ∑ j ∈ Finset.range n, (t (j + 1) - t j) / (3 * (t (j + 1) + t j)) * ((2 * t (j + 1) + t j) * rexp (-t j ^ 2 * ‖r‖ ^ 2) + (t (j + 1) + 2 * t j) * rexp (-t (j + 1) ^ 2 * ‖r‖ ^ 2))
  gcongr with j hj
  --> j : ℕ;  hj : j ∈ Finset.range n  ⊢ ∫ (x : ℝ) in t j..t (j + 1), rexp (-x ^ 2 * ‖r‖ ^ 2) ≤ …
  obtain ⟨pos, lt⟩ := ht j (Finset.mem_range.1 hj)
  --> pos : 0 ≤ t j;  lt : t j < t (j + 1)
  generalize t j = a, t (j + 1) = b at *
  --> a b : ℝ;  pos : 0 ≤ a;  lt : a < b
  --> ⊢ ∫ (x : ℝ) in a..b, rexp (-x ^ 2 * ‖r‖ ^ 2) ≤ (b - a) / (3 * (b + a)) * ((2 * b + a) * rexp (-a ^ 2 * ‖r‖ ^ 2) + (b + 2 * a) * rexp (-b ^ 2 * ‖r‖ ^ 2))
  have gap : 0 < b ^ 2 - a ^ 2 := by nlinarith
  have : 0 < b + a := by linarith
  refine (intervalIntegral.integral_mono_on lt.le (int (by fun_prop) _ _) (int (f := fun s =>
    (b ^ 2 - s ^ 2) / (b ^ 2 - a ^ 2) * exp (-a ^ 2 * ‖r‖ ^ 2) +
      (s ^ 2 - a ^ 2) / (b ^ 2 - a ^ 2) * exp (-b ^ 2 * ‖r‖ ^ 2))
    (by fun_prop) _ _)
    fun s ⟨_, _⟩ => le_of_eq_of_le (congrArg exp ?_) (convexOn_exp.2 trivial trivial
      (div_nonneg (by nlinarith) gap.le) (div_nonneg (by nlinarith) gap.le) (by field))).trans_eq ?_
  --> s : ℝ;  x✝ : s ∈ Icc a b;  left✝ : a ≤ s;  right✝ : s ≤ b
  --> ⊢ -s ^ 2 * ‖r‖ ^ 2 = ((b ^ 2 - s ^ 2) / (b ^ 2 - a ^ 2)) • (-a ^ 2 * ‖r‖ ^ 2) + ((s ^ 2 - a ^ 2) / (b ^ 2 - a ^ 2)) • (-b ^ 2 * ‖r‖ ^ 2)
  · simp only [smul_eq_mul]
    --> ⊢ -s ^ 2 * ‖r‖ ^ 2 = (b ^ 2 - s ^ 2) / (b ^ 2 - a ^ 2) * (-a ^ 2 * ‖r‖ ^ 2) + (s ^ 2 - a ^ 2) / (b ^ 2 - a ^ 2) * (-b ^ 2 * ‖r‖ ^ 2)
    field
  --> ⊢ ∫ (u : ℝ) in a..b, (b ^ 2 - u ^ 2) / (b ^ 2 - a ^ 2) * rexp (-a ^ 2 * ‖r‖ ^ 2) + (u ^ 2 - a ^ 2) / (b ^ 2 - a ^ 2) * rexp (-b ^ 2 * ‖r‖ ^ 2) = …
  · simp (disch := exact int (by fun_prop) _ _) only [intervalIntegral.integral_add,
      intervalIntegral.integral_mul_const, intervalIntegral.integral_div, integral_pow,
      intervalIntegral.integral_sub, intervalIntegral.integral_const, smul_eq_mul]
    --> ⊢ ((b - a) * b ^ 2 - (b ^ (2 + 1) - a ^ (2 + 1)) / (↑2 + 1)) / (b ^ 2 - a ^ 2) * rexp (-a ^ 2 * ‖r‖ ^ 2) + ((b ^ (2 + 1) - a ^ (2 + 1)) / (↑2 + 1) - (b - a) * a ^ 2) / (b ^ 2 - a ^ 2) * rexp (-b ^ 2 * ‖r‖ ^ 2) = …
    push_cast
    --> ⊢ ((b - a) * b ^ 2 - (b ^ 3 - a ^ 3) / (2 + 1)) / (b ^ 2 - a ^ 2) * rexp (-a ^ 2 * ‖r‖ ^ 2) + ((b ^ 3 - a ^ 3) / (2 + 1) - (b - a) * a ^ 2) / (b ^ 2 - a ^ 2) * rexp (-b ^ 2 * ‖r‖ ^ 2) = …
    field

namespace IsIsonormal

variable (h : IsIsonormal P Z)
include h

theorem measurable_normalPoint (x : Fin d → H) : Measurable (normalPoint Z x) :=
  (WithLp.measurable_toLp ..).comp (Measurable.of_eval fun _ => (h _).measurable)

theorem hasGaussianLaw [Fintype ι] (x : ι → H) : HasGaussianLaw (fun ω i => Z (x i) ω) P := by
  classical
  have meas : Measurable fun ω i => Z (x i) ω := .of_eval fun _ => (h _).measurable
  refine ⟨meas.aemeasurable, isGaussian_of_map_eq_gaussianReal fun L =>
    ⟨0, _, .trans ?_ (h (∑ i, L (Pi.single i 1) • x i)).map_eq⟩⟩
  --> L : (ι → ℝ) →L[ℝ] ℝ
  --> ⊢ Measure.map (⇑L) (Measure.map (fun ω i => Z (x i) ω) P) = Measure.map (Z (∑ i, L (Pi.single i 1) • x i)) P
  rw [Measure.map_map L.measurable meas]
  --> ⊢ Measure.map (⇑L ∘ fun ω i => Z (x i) ω) P = Measure.map (Z (∑ i, L (Pi.single i 1) • x i)) P
  congr 1 with ω
  --> ω : Ω  ⊢ (⇑L ∘ fun ω i => Z (x i) ω) ω = Z (∑ i, L (Pi.single i 1) • x i) ω
  rw [Function.comp_apply, pi_eq_sum_univ' fun i => Z (x i) ω]
  --> ⊢ L (∑ i, Z (x i) ω • Pi.single i 1) = Z (∑ i, L (Pi.single i 1) • x i) ω
  simp [mul_comm]

variable [IsProbabilityMeasure P]

theorem covariance_eq (x y : H) : cov[Z x, Z y; P] = ⟪x, y⟫ := by
  have := variance_add (h x).hasLaw.hasGaussianLaw.memLp_two (h y).hasLaw.hasGaussianLaw.memLp_two
  --> this : Var[Z x + Z y; P] = Var[Z x; P] + 2 * cov[Z x, Z y; P] + Var[Z y; P]
  simp only [← map_add, (h _).variance_eq, norm_add_sq_real] at this
  --> this : ‖x‖ ^ 2 + 2 * ⟪x, y⟫ + ‖y‖ ^ 2 = ‖x‖ ^ 2 + 2 * cov[Z x, Z y; P] + ‖y‖ ^ 2
  linarith

theorem iIndepFun [Fintype ι] {x : ι → H} (ortho : Pairwise fun i j => ⟪x i, x j⟫ = 0) :
    iIndepFun (fun i => Z (x i)) P :=
  (h.hasGaussianLaw x).iIndepFun_of_covariance_eq_zero
    fun _ _ ne => (h.covariance_eq ..).trans (ortho ne)

theorem indepFun [Fintype ι] [Fintype κ] {x : ι → H} {y : κ → H} (ortho : ∀ i j, ⟪x i, y j⟫ = 0) :
    IndepFun (fun ω i => Z (x i) ω) (fun ω j => Z (y j) ω) P :=
  HasGaussianLaw.indepFun_of_covariance_eval (X := fun i => Z (x i)) (Y := fun j => Z (y j))
    ((h.hasGaussianLaw (Sum.elim x y)).map_equiv (.sumPiEquivProdPi ℝ ι κ fun _ => ℝ))
    fun i j => (h.covariance_eq ..).trans (ortho i j)

/-! ## Kinetic energy -/

/-- The variable `Z z` moves the configuration in the direction `e`, independently of the rest. -/
theorem integral_localKinetic_le {x : Fin N → Fin d → H} {z : H} {e : Config d N} (ne : z ≠ 0)
    (dual : ∀ i k, ⟪x i k, z⟫ = e i k) {F : Config d N → ℝ} (hF : IsWave F) :
    ∫ ω, -fderiv ℝ F (fun i => normalPoint Z (x i) ω) e -
      F (fun i => normalPoint Z (x i) ω) ^ 2 ∂P ≤ ‖z‖ ^ 2 / 4 := by
  let e' := (‖z‖ ^ 2)⁻¹ • e
  let Y (ω) : Config d N := fun i => normalPoint Z (fun k => x i k - e' i k • z) ω
  have hY : Measurable Y := Measurable.of_eval fun _ => h.measurable_normalPoint _
  have hz := (h z).measurable
  --> hz : Measurable (Z z)
  have indep : IndepFun Y (Z z) P :=
    (h.indepFun (x := fun p : Fin N × Fin d => x p.1 p.2 - e' p.1 p.2 • z) (y := fun _ : Unit => z)
      fun p _ => by simp [e', inner_sub_left, inner_smul_left, dual, field]).comp
      (φ := fun (y : Fin N × Fin d → ℝ) i => WithLp.toLp 2 fun k => y (i, k)) (by fun_prop)
      (measurable_pi_apply ())
  have split (ω) : (fun i => normalPoint Z (x i) ω) = Y ω + Z z ω • e' := by
    ext
    --> x✝ : Fin N;  i✝ : Fin d  ⊢ (normalPoint Z (x x✝) ω).ofLp i✝ = ((Y ω + Z z ω • e') x✝).ofLp i✝
    simp [Y, normalPoint, mul_comm]
  let G (p : Config d N × ℝ) := -fderiv ℝ F (p.1 + p.2 • e') e - F (p.1 + p.2 • e') ^ 2
  have hG : BddCont G := by
    simpa using ((hF.partialDeriv (-e)).bddCont.sub (hF.bddCont.pow 2)).comp
      (g := fun p : Config d N × ℝ => p.1 + p.2 • e') (by fun_prop)
  have int := hG.integrable (P := (P.map Y).prod (P.map (Z z))) measurable_id'
  --> int : Integrable (fun ω => G ω) ((Measure.map Y P).prod (Measure.map (Z z) P))
  simp only [split]
  --> ⊢ ∫ (ω : Ω), -(fderiv ℝ F (Y ω + Z z ω • e')) e - F (Y ω + Z z ω • e') ^ 2 ∂P ≤ ‖z‖ ^ 2 / 4
  rw [← integral_map (hY.prodMk hz).aemeasurable hG.continuous.aestronglyMeasurable,
    (indepFun_iff_map_prod_eq_prod_map_map hY.aemeasurable hz.aemeasurable).1 indep,
    integral_prod _ int]
  --> ⊢ ∫ (x : Config d N), ∫ (y : ℝ), G (x, y) ∂Measure.map (Z z) P ∂Measure.map Y P ≤ ‖z‖ ^ 2 / 4
  refine (integral_mono int.integral_prod_left (integrable_const (‖z‖ ^ 2 / 4)) fun y => ?_).trans
    (by simp)
  --> y : Config d N  ⊢ ∫ (y_1 : ℝ), G (y, y_1) ∂Measure.map (Z z) P ≤ ‖z‖ ^ 2 / 4
  have := (h z).integral_localKinetic_le (f := fun t => F (y + t • e'))
    (fun t => (hasFDerivAt_of_smooth hF.smooth _).comp_hasDerivAt t
      (((hasDerivAt_id' t).smul_const e').const_add y))
    (hF.bddCont.comp (by fun_prop)) ((hF.partialDeriv _).bddCont.comp (by fun_prop))
  --> this : ∫ (ω : Ω), -(‖z‖ ^ 2 * (fderiv ℝ F (y + Z z ω • e')) (1 • e')) - F (y + Z z ω • e') ^ 2 ∂P ≤ ‖z‖ ^ 2 / 4
  refine (integral_map hz.aemeasurable
    (hG.comp (.prodMk_right y)).1.aestronglyMeasurable).trans_le ?_
  --> ⊢ ∫ (x : Ω), G (y, Z z x) ∂P ≤ ‖z‖ ^ 2 / 4
  simpa [G, e', ne] using this

/-- A dual family `z` bounds the kinetic energy of a normal configuration. -/
theorem kineticLe {x z : Fin N → Fin d → H}
    (dual : ∀ i k j l, ⟪x i k, z j l⟫ = if i = j ∧ k = l then 1 else 0) :
    KineticLe P (fun ω i => normalPoint Z (x i) ω) ((∑ i, ∑ k, ‖z i k‖ ^ 2) / 8) := by
  intro f hf
  --> f : Config d N → ℝ;  hf : IsWave f
  --> ⊢ ∫ (ω : Ω), (-laplace f ((fun ω i => normalPoint Z (x i) ω) ω) - gradSq f ((fun ω i => normalPoint Z (x i) ω) ω)) / 2 ∂P ≤ (∑ i, ∑ k, ‖z i k‖ ^ 2) / 8
  have hX : Measurable fun ω i => normalPoint Z (x i) ω :=
    .of_eval fun _ => h.measurable_normalPoint _
  have int (e) := (((hf.partialDeriv e).partialDeriv e).bddCont.integrable (P := P) hX).fun_neg.sub'
    ((hf.partialDeriv e).sq.bddCont.integrable hX)
  --> int : ∀ (e : Config d N), Integrable (fun a => -(fderiv ℝ (fun x => (fderiv ℝ f x) e) fun i => normalPoint Z (x i) a) e - (fderiv ℝ f fun i => normalPoint Z (x i) a) e ^ 2) P
  have each (j l) := h.integral_localKinetic_le (x := x) (z := z j l) (e := axis j l)
    (fun zero => by simpa [zero] using dual j l j l)
    (fun i k => by by_cases same : i = j <;> simp [dual, axis, same]) (hf.partialDeriv (axis j l))
  --> each : ∀ (j : Fin N) (l : Fin d), ∫ (ω : Ω), -(fderiv ℝ (fun x => (fderiv ℝ f x) (axis j l)) fun i => normalPoint Z (x i) ω) (axis j l) - (fderiv ℝ f fun i => normalPoint Z (x i) ω) (axis j l) ^ 2 ∂P ≤ ‖z j l‖ ^ 2 / 4
  simp only [laplace, gradSq, ← Finset.sum_neg_distrib, ← Finset.sum_sub_distrib, integral_div]
  --> ⊢ (∫ (a : Ω), ∑ x_1, ∑ x_2, (-(fderiv ℝ (fun x => (fderiv ℝ f x) (axis x_1 x_2)) fun i => normalPoint Z (x i) a) (axis x_1 x_2) - (fderiv ℝ f fun i => normalPoint Z (x i) a) (axis x_1 x_2) ^ 2) ∂P) / 2 ≤ (∑ i, ∑ k, ‖z i k‖ ^ 2) / 8
  rw [integral_finsetSum _ fun _ _ => integrable_finsetSum _ fun _ _ => int _]
  --> ⊢ (∑ i, ∫ (a : Ω), ∑ i_1, (-(fderiv ℝ (fun x => (fderiv ℝ f x) (axis i i_1)) fun i => normalPoint Z (x i) a) (axis i i_1) - … (axis i i_1) ^ 2) ∂P) / 2 ≤ (∑ i, ∑ k, ‖z i k‖ ^ 2) / 8
  grw [Finset.sum_congr rfl fun _ _ => integral_finsetSum _ fun _ _ => int _, each]
  --> ⊢ (∑ x, ∑ i, ‖z x i‖ ^ 2 / 4) / 2 ≤ (∑ i, ∑ k, ‖z i k‖ ^ 2) / 8
  simp only [← Finset.sum_div]
  --> ⊢ (∑ i, ∑ i_1, ‖z i i_1‖ ^ 2) / 4 / 2 ≤ (∑ i, ∑ k, ‖z i k‖ ^ 2) / 8
  linarith

/-! ## Potential energy -/

/-- A point that contains independent, isotropic noise `y` has a density below the noise's. -/
theorem map_normalPoint_le {x y : Fin d → H} (hv : 0 < v)
    (noise : ∀ k l, ⟪y k, y l⟫ = if k = l then v else 0) (part : ∀ k l, ⟪x k, y l⟫ = ⟪y k, y l⟫) :
    P.map (normalPoint Z x) ≤ (normalDensity v 0).toNNReal ^ d • volume := by
  set C := (normalDensity v 0).toNNReal
  --> ⊢ Measure.map (normalPoint Z x) P ≤ C ^ d • ℙ
  rw [show normalPoint Z x = normalPoint Z (x - y) + normalPoint Z y by ext; /-> x✝ : Ω;  i✝ : Fin d  ⊢ (normalPoint Z x x✝).ofLp i✝ = ((normalPoint Z (x - y) + normalPoint Z y) x✝).ofLp i✝ -/ simp [normalPoint]]
  --> ⊢ Measure.map (normalPoint Z (x - y) + normalPoint Z y) P ≤ C ^ d • ℙ
  refine map_indep_add_le ?_ (h.measurable_normalPoint _) (h.measurable_normalPoint _)
    ((h.indepFun (x := x - y) (y := y) (by simp [inner_sub_left, part])).comp
      (WithLp.measurable_toLp ..) (WithLp.measurable_toLp ..))
  --> ⊢ Measure.map (normalPoint Z y) P ≤ C ^ d • ℙ
  have each (k) : P.map (Z (y k)) ≤ C • volume := by
    have : IsNormal P (Z (y k)) v := by
      simpa only [← real_inner_self_eq_norm_sq, noise, ite_true] using h (y k)
    rw [this.map_eq_withDensity hv, ENNReal.smul_def, ← withDensity_const]
    --> ⊢ (ℙ.withDensity fun x => ENNReal.ofReal (normalDensity v x)) ≤ ℙ.withDensity fun x => ↑C
    exact withDensity_mono
      (.of_forall fun t => ENNReal.ofReal_le_ofReal (by simpa using normalDensity_add_le hv t 0))
  have cube : Measure.pi (fun _ : Fin d => C • (volume : Measure ℝ)) = C ^ d • volume :=
    Measure.pi_eq fun s _ => by
      --> s : Fin d → Set ℝ;  x✝ : ∀ (i : Fin d), MeasurableSet (s i)
      --> ⊢ (C ^ d • ℙ) (univ.pi s) = ∏ i, (C • ℙ) (s i)
      simp only [Measure.coe_nnreal_smul_apply, volume_pi_pi, Finset.prod_mul_distrib]
      --> ⊢ ↑(C ^ d) * ∏ i, ℙ (s i) = (∏ x, ↑C) * ∏ i, ℙ (s i)
      simp
  --> cube : (Measure.pi fun x => C • ℙ) = C ^ d • ℙ
  refine (Measure.map_map (WithLp.measurable_toLp 2 _)
    (Measurable.of_eval fun k => (h (y k)).measurable)).ge.trans ?_
  --> ⊢ Measure.map (WithLp.toLp 2) (Measure.map (fun c k => Z (y k) c) P) ≤ C ^ d • ℙ
  rw [← (PiLp.volume_preserving_toLp _).map_eq, ← Measure.map_smul _ (by fun_prop), ← cube,
    (iIndepFun_iff_map_fun_eq_pi_map fun k => (h (y k)).measurable.aemeasurable).1
      (h.iIndepFun fun k l ne => by simp [noise, ne])]
  --> ⊢ Measure.map (WithLp.toLp 2) (Measure.pi fun i => Measure.map (Z (y i)) P) ≤ Measure.map (WithLp.toLp 2) (Measure.pi fun x => C • ℙ)
  refine Measure.map_mono (fun s => ?_) (by fun_prop)
  --> s : Set (Fin d → ℝ)
  --> ⊢ (Measure.pi fun i => Measure.map (Z (y i)) P) s ≤ (Measure.pi fun x => C • ℙ) s
  rw [Measure.pi_def fun _ => C • volume]
  --> ⊢ … ≤ ((OuterMeasure.pi fun i => (C • ℙ).toOuterMeasure).toMeasure ⋯) s
  refine le_trans (OuterMeasure.le_pi.2 (fun t _ => ?_) s) (le_toMeasure_apply ..)
  --> t : Fin d → Set ℝ;  x✝ : (univ.pi t).Nonempty
  --> ⊢ (Measure.pi fun i => Measure.map (Z (y i)) P).toOuterMeasure (univ.pi t) ≤ ∏ i, (C • ℙ).toOuterMeasure (t i)
  exact (Measure.pi_pi ..).trans_le (Finset.prod_le_prod fun k _ => each k _)

/-- Wick's theorem for two squares, by polarisation. -/
theorem meanLe_sq_mul_sq (x y : H) :
    MeanLe P (fun ω => Z x ω ^ 2 * Z y ω ^ 2) (⟪x, x⟫ * ⟪y, y⟫ + 2 * ⟪x, y⟫ ^ 2) := by
  have fourth (c : ℝ) (z) : MeanLe P (fun ω => c * Z z ω ^ 4) (3 * c * (‖z‖ ^ 2) ^ 2) := by
    refine ⟨((h z).integrable_pow 4).const_mul c, le_of_eq ?_⟩
    --> ⊢ ∫ (ω : Ω), c * Z z ω ^ 4 ∂P = 3 * c * (‖z‖ ^ 2) ^ 2
    simp [integral_const_mul, (h z).integral_pow_add_two]
    --> ⊢ c * (‖z‖ ^ 2 * ((2 + 1) * ‖z‖ ^ 2)) = 3 * c * (‖z‖ ^ 2) ^ 2
    ring
  convert ((fourth (1 / 12) (x + y)).add (fourth (1 / 12) (x - y))).add
    ((fourth (-1 / 6) x).add (fourth (-1 / 6) y)) using 1
  --> ⊢ (fun ω => Z x ω ^ 2 * Z y ω ^ 2) = fun ω => 1 / 12 * Z (x + y) ω ^ 4 + 1 / 12 * Z (x - y) ω ^ 4 + (-1 / 6 * Z x ω ^ 4 + -1 / 6 * Z y ω ^ 4)
  · ext ω
    --> ω : Ω  ⊢ Z x ω ^ 2 * Z y ω ^ 2 = …
    simp only [map_add, map_sub, Pi.add_apply, Pi.sub_apply]
    --> ⊢ Z x ω ^ 2 * Z y ω ^ 2 = 1 / 12 * (Z x ω + Z y ω) ^ 4 + 1 / 12 * (Z x ω - Z y ω) ^ 4 + …
    ring
  --> ⊢ ⟪x, x⟫ * ⟪y, y⟫ + 2 * ⟪x, y⟫ ^ 2 = 3 * (1 / 12) * (‖x + y‖ ^ 2) ^ 2 + 3 * (1 / 12) * (‖x - y‖ ^ 2) ^ 2 + (3 * (-1 / 6) * (‖x‖ ^ 2) ^ 2 + 3 * (-1 / 6) * (‖y‖ ^ 2) ^ 2)
  · simp only [norm_add_sq_real, norm_sub_sq_real, real_inner_self_eq_norm_sq]
    --> ⊢ ‖x‖ ^ 2 * ‖y‖ ^ 2 + 2 * ⟪x, y⟫ ^ 2 = 3 * (1 / 12) * (‖x‖ ^ 2 + 2 * ⟪x, y⟫ + ‖y‖ ^ 2) ^ 2 + 3 * (1 / 12) * (‖x‖ ^ 2 - 2 * ⟪x, y⟫ + ‖y‖ ^ 2) ^ 2 + …
    ring

/-- The second and fourth moments of a normal vector's length. -/
theorem meanLe_moments (x : Fin d → H) {c₂ c₄ : ℝ} (pos₂ : 0 ≤ c₂) (pos₄ : 0 ≤ c₄) :
    MeanLe P (fun ω => c₂ * ‖normalPoint Z x ω‖ ^ 2 + c₄ * ‖normalPoint Z x ω‖ ^ 4)
      (c₂ * ∑ k, ⟪x k, x k⟫ + c₄ * ∑ k, ∑ l, (⟪x k, x k⟫ * ⟪x l, x l⟫ + 2 * ⟪x k, x l⟫ ^ 2)) := by
  simp only [pow_add _ 2 2, EuclideanSpace.real_norm_sq_eq, Finset.sum_mul_sum, normalPoint]
  --> ⊢ MeanLe P (fun ω => c₂ * ∑ x_1, Z (x x_1) ω ^ 2 + c₄ * ∑ i, ∑ j, Z (x i) ω ^ 2 * Z (x j) ω ^ 2) …
  exact .add (.const_mul (.sum fun k _ =>
    ⟨(h _).integrable_pow 2, by simp [(h _).integral_pow_add_two]⟩) pos₂)
    (.const_mul (.sum fun k _ => .sum fun l _ => h.meanLe_sq_mul_sq ..) pos₄)

/-- Along the principal axes, the coordinates are independent. -/
theorem integral_gaussian_half (x : Fin d → H) (R : Point d) :
    ∫ ω, exp (-(‖R + normalPoint Z x ω‖ ^ 2 / 2)) ∂P =
      exp (-(R ⬝ᵥ (1 + gram ℝ x)⁻¹ *ᵥ R / 2)) / √(1 + gram ℝ x).det := by
  have hA := PosDef.one.add_posSemidef (posSemidef_gram ℝ x)
  --> hA : (1 + gram ℝ x).PosDef
  have det := hA.1.det_eq_prod_eigenvalues
  --> det : (1 + gram ℝ x).det = ∏ i, ↑(⋯.eigenvalues i)
  have eigen := hA.1.mulVec_eigenvectorBasis
  --> eigen : ∀ (j : Fin d), (1 + gram ℝ x) *ᵥ (⋯.eigenvectorBasis j).ofLp = ⋯.eigenvalues j • (⋯.eigenvectorBasis j).ofLp
  have pos := hA.eigenvalues_pos
  --> pos : ∀ (i : Fin d), 0 < ⋯.eigenvalues i
  generalize hA.1.eigenvectorBasis = b, hA.1.eigenvalues = μ at *
  --> b : OrthonormalBasis (Fin d) ℝ (EuclideanSpace ℝ (Fin d));  μ : Fin d → ℝ
  --> det : (1 + gram ℝ x).det = ∏ i, ↑(μ i)
  --> eigen : ∀ (j : Fin d), (1 + gram ℝ x) *ᵥ (b j).ofLp = μ j • (b j).ofLp;  pos : ∀ (i : Fin d), 0 < μ i
  have dot (p q : Point d) : p ⬝ᵥ q = ⟪p, q⟫ := dotProduct_comm ..
  have cov (k l) : ⟪b k, b l⟫ + ⟪component (b k) x, component (b l) x⟫ = μ l * ⟪b k, b l⟫ := by
    have := congr(b k ⬝ᵥ $(eigen l))
    --> this : (b k).ofLp ⬝ᵥ (1 + gram ℝ x) *ᵥ (b l).ofLp = (b k).ofLp ⬝ᵥ μ l • (b l).ofLp
    rw [add_mulVec, one_mulVec, dotProduct_add, dotProduct_smul, dot] at this
    --> this : ⟪b k, b l⟫ + (b k).ofLp ⬝ᵥ gram ℝ x *ᵥ (b l).ofLp = μ l • ⟪b k, b l⟫
    simpa only [inner_component, dotProduct, mulVec, Finset.mul_sum, gram_apply, smul_eq_mul]
  have var (k) : 1 + ‖component (b k) x‖ ^ 2 = μ k := by simpa using cov k k
  have solve : (1 + gram ℝ x)⁻¹ *ᵥ R = ∑ k, (⟪b k, R⟫ / μ k) • (b k).ofLp := by
    have := hA.isUnit.invertible
    --> this : Invertible (1 + gram ℝ x)
    refine inv_mulVec_eq_vec ?_
    --> ⊢ R.ofLp = (1 + gram ℝ x) *ᵥ ∑ k, (⟪b k, R⟫ / μ k) • (b k).ofLp
    conv_lhs => rw [← b.sum_repr' R]
    --> ⊢ (∑ i, ⟪b i, R⟫ • b i).ofLp = (1 + gram ℝ x) *ᵥ ∑ k, (⟪b k, R⟫ / μ k) • (b k).ofLp
    simp [mulVec_sum, mulVec_smul, eigen, smul_smul, (pos _).ne']
  simp only [← b.sum_sq_inner_right, inner_add_right, inner_normalPoint, solve, dotProduct_sum,
    Finset.sum_div, ← Finset.sum_neg_distrib, exp_sum, det, RCLike.ofReal_real_eq_id, id]
  --> ⊢ ∫ (ω : Ω), ∏ x_1, rexp (-((⟪b x_1, R⟫ + Z (component (b x_1) x) ω) ^ 2 / 2)) ∂P = (∏ x, rexp (-(R.ofLp ⬝ᵥ (⟪b x, R⟫ / μ x) • (b x).ofLp / 2))) / √(∏ x, μ x)
  rw [(h.iIndepFun (x := fun k => component (b k) x) fun k l ne => by
    --> k l : Fin d;  ne : k ≠ l  ⊢ (fun i j => ⟪component (b i) x, component (b j) x⟫ = 0) k l
    simpa [b.orthonormal.2 ne] using cov k l).integral_fun_prod_comp
    (f := fun k t => exp (-((⟪b k, R⟫ + t) ^ 2 / 2))) (fun _ => (h _).measurable.aemeasurable)
    fun _ => by fun_prop, sqrt_prod _ fun k _ => (pos k).le, ← Finset.prod_div_distrib]
  --> ⊢ ∏ i, ∫ (ω : Ω), rexp (-((⟪b i, R⟫ + Z (component (b i) x) ω) ^ 2 / 2)) ∂P = ∏ x, … / √(μ x)
  simp only [(h _).integral_gaussian, var, ↓dotProduct_smul, dot, real_inner_comm R, smul_eq_mul]
  --> ⊢ ∏ x, rexp (-(⟪R, b x⟫ ^ 2 / μ x / 2)) / √(μ x) = ∏ x, rexp (-(⟪R, b x⟫ / μ x * ⟪R, b x⟫ / 2)) / √(μ x)
  ring_nf

/-- The mean of a Gaussian function of a normal vector. -/
theorem integral_gaussian (x : Fin d → H) (R : Point d) {τ : ℝ} (hτ : 0 ≤ τ) :
    ∫ ω, exp (-τ * ‖R + normalPoint Z x ω‖ ^ 2) ∂P = gaussianMean R (gram ℝ x) τ := by
  obtain ⟨s, rfl⟩ : ∃ s, s ^ 2 / 2 = τ := ⟨√(2 * τ), by rw [sq_sqrt (by positivity)]; /-> ⊢ 2 * τ / 2 = τ -/ ring⟩
  --> ⊢ ∫ (ω : Ω), rexp (-(s ^ 2 / 2) * ‖R + normalPoint Z x ω‖ ^ 2) ∂P = gaussianMean R (gram ℝ x) (s ^ 2 / 2)
  have point (ω) : normalPoint Z (s • x) ω = s • normalPoint Z x ω := by ext; /-> i✝ : Fin d  ⊢ (normalPoint Z (s • x) ω).ofLp i✝ = (s • normalPoint Z x ω).ofLp i✝ -/ simp [normalPoint]
  have cov : gram ℝ (s • x) = (2 * (s ^ 2 / 2)) • gram ℝ x := by
    ext
    --> i✝ j✝ : Fin d  ⊢ gram ℝ (s • x) i✝ j✝ = ((2 * (s ^ 2 / 2)) • gram ℝ x) i✝ j✝
    simp [inner_smul_left, inner_smul_right, field]
  have := h.integral_gaussian_half (s • x) (s • R)
  --> this : ∫ (ω : Ω), rexp (-(‖s • R + normalPoint Z (s • x) ω‖ ^ 2 / 2)) ∂P = rexp (-((s • R).ofLp ⬝ᵥ (1 + gram ℝ (s • x))⁻¹ *ᵥ (s • R).ofLp / 2)) / √(1 + gram ℝ (s • x)).det
  simp only [point, cov, ← smul_add, norm_smul, mul_pow, norm_eq_abs, sq_abs, WithLp.ofLp_smul,
    mulVec_smul, dotProduct_smul, smul_dotProduct, smul_eq_mul] at this
  --> this : ∫ (ω : Ω), rexp (-(s ^ 2 * ‖R + normalPoint Z x ω‖ ^ 2 / 2)) ∂P = rexp (-(s * (s * R.ofLp ⬝ᵥ (1 + (2 * (s ^ 2 / 2)) • gram ℝ x)⁻¹ *ᵥ R.ofLp) / 2)) / √(1 + (2 * (s ^ 2 / 2)) • gram ℝ x).det
  refine .trans ?_ (this.trans ?_) <;> [skip; unfold gaussianMean] <;> ring_nf

/-- The mean of `1 / r` for a normal point, whose density is at most `C`. -/
theorem meanLe_coulombKernel (hd : 2 ≤ d) {x : Fin d → H} {C : ℝ≥0}
    (hC : P.map (normalPoint Z x) ≤ C • volume) {n : ℕ} {t : ℕ → ℝ} (zero : t 0 = 0)
    (ht : ∀ j < n, 0 ≤ t j ∧ t j < t (j + 1)) (top : 0 < t n) (R : Point d) :
    MeanLe P (fun ω => coulombKernel (R + normalPoint Z x ω))
      (2 / √π * chordRule n t (gaussianMean R (gram ℝ x)) +
        C * (2 / (d - 1 : ℕ) * (√π / t n) ^ (d - 1))) := by
  have meas := h.measurable_normalPoint x
  --> meas : Measurable (normalPoint Z x)
  have int := HasBoundedDensity.integrable ⟨meas, C, hC⟩ hd R
  --> int : Integrable (fun ω => coulombKernel (normalPoint Z x ω + R)) P
  have short := integral_norm_le_of_map_le hC meas (integrable_ewaldShort hd top) R
  --> short : Integrable (fun ω => ewaldShort (t n) (normalPoint Z x ω + R)) P ∧ ∫ (ω : Ω), ‖ewaldShort (t n) (normalPoint Z x ω + R)‖ ∂P ≤ ↑C * ∫ (y : Point d), ‖ewaldShort (t n) y‖
  simp only [add_comm _ R, norm_of_nonneg (coulombBand_nonneg _ _), integral_ewaldShort hd top]
    at short int
  --> short : Integrable (fun ω => ewaldShort (t n) (R + normalPoint Z x ω)) P ∧ ∫ (ω : Ω), coulombBand (Ioi (t n)) (R + normalPoint Z x ω) ∂P ≤ ↑C * (2 / ↑(d - 1) * (√π / t n) ^ (d - 1))
  --> int : Integrable (fun ω => coulombKernel (R + normalPoint Z x ω)) P
  have gauss (c s : ℝ) : Integrable (fun ω => c * exp (-s ^ 2 * ‖R + normalPoint Z x ω‖ ^ 2)) P :=
    .const_mul (.of_bound (by fun_prop) 1 (.of_forall (by simp [mul_nonneg, sq_nonneg]))) c
  have long : MeanLe P (fun ω => chordRule n t fun τ => exp (-τ * ‖R + normalPoint Z x ω‖ ^ 2))
      (chordRule n t (gaussianMean R (gram ℝ x))) := by
    refine ⟨integrable_finsetSum _ fun _ _ => ((gauss ..).fun_add (gauss ..)).const_mul _,
      (integral_finsetSum _ fun _ _ => ((gauss ..).fun_add (gauss ..)).const_mul _).trans_le ?_⟩
    --> ⊢ ∑ i ∈ Finset.range n, ∫ (a : Ω), (t (i + 1) - t i) / (3 * (t (i + 1) + t i)) * ((2 * t (i + 1) + t i) * rexp (-t i ^ 2 * ‖R + normalPoint Z x a‖ ^ 2) + (t (i + 1) + 2 * t i) * rexp (-t (i + 1) ^ 2 * ‖R + normalPoint Z x a‖ ^ 2)) ∂P ≤ chordRule n t (gaussianMean R (gram ℝ x))
    simp only [integral_const_mul, integral_add (gauss _ _) (gauss _ _),
      h.integral_gaussian x R (sq_nonneg _), chordRule, le_rfl]
  have both := (long.const_mul (y := 2 / √π) (by positivity)).add ⟨short.1, short.2⟩
  --> both : MeanLe P (fun ω => (2 / √π * chordRule n t fun τ => rexp (-τ * ‖R + normalPoint Z x ω‖ ^ 2)) + ewaldShort (t n) (R + normalPoint Z x ω)) (2 / √π * chordRule n t (gaussianMean R (gram ℝ x)) + ↑C * (2 / ↑(d - 1) * (√π / t n) ^ (d - 1)))
  exact ⟨int, (integral_mono int both.1 fun ω => (coulombKernel_le_ewald top.le _).trans
    (add_le_add (ewaldLong_le_chordRule zero ht top.le _) le_rfl)).trans both.2⟩

end IsIsonormal

end Jellium.Crystal

end Crystal.Isonormal

section Crystal.Gaussian

/-! # The correlated Gaussian crystal

The displacement of site `i` is `s ξ i + ∑ r, M r ζ (i + r)`, where `ξ` and `ζ` are independent
standard normal vectors. The kernel `M` has a finite range, and describes the phonons. To move one
particle and no other, we change `ζ` according to an approximate inverse `G` of `M`, and correct the
error by changing `ξ`. The size of these changes bounds the kinetic energy. -/

open MeasureTheory ProbabilityTheory Set Real Matrix
open scoped RealInnerProductSpace

namespace Jellium.Crystal

variable {d : ℕ} {ι : Type*}

/-! ## White noise -/

/-- The coefficients of a finite linear combination, as a Euclidean space. -/
def Coeffs (ι : Type*) := ι →₀ ℝ

namespace Coeffs

noncomputable instance : AddCommGroup (Coeffs ι) := inferInstanceAs (AddCommGroup (ι →₀ ℝ))

noncomputable instance : Module ℝ (Coeffs ι) := inferInstanceAs (Module ℝ (ι →₀ ℝ))

/-- The unit vectors. -/
noncomputable def unit : Module.Basis ι ℝ (Coeffs ι) := Finsupp.basisSingleOne

theorem exists_orthonormal (ι : Type*) : ∃ v : ι → lp (fun _ : ι => ℝ) 2, Orthonormal ℝ v :=
  ⟨_, (default : HilbertBasis ι ℝ _).orthonormal⟩

/-- The embedding among the square-summable sequences, which defines the inner product. -/
noncomputable def embed : Coeffs ι →ₗ[ℝ] lp (fun _ : ι => ℝ) 2 :=
  unit.constr ℝ (exists_orthonormal ι).choose

noncomputable instance : NormedAddCommGroup (Coeffs ι) := .induced _ _ embed <|
  unit.injective_constr_of_linearIndependent (exists_orthonormal ι).choose_spec.linearIndependent

noncomputable instance : InnerProductSpace ℝ (Coeffs ι) := .induced embed

theorem inner_unit [DecidableEq ι] (i j : ι) : ⟪unit i, unit j⟫ = if i = j then 1 else 0 := by
  change ⟪embed (unit i), embed (unit j)⟫ = _
  --> ⊢ ⟪embed (unit i), embed (unit j)⟫ = if i = j then 1 else 0
  simpa only [embed, unit.constr_basis] using
    orthonormal_iff_ite.1 (exists_orthonormal ι).choose_spec i j

/-- Linear combinations of independent standard normal variables are normal. -/
theorem isIsonormal {Ω : Type*} [MeasurableSpace Ω] {P : Measure Ω} {X : ι → Ω → ℝ}
    (indep : iIndepFun X P) (hX : ∀ i, MeasurePreserving (X i) P (gaussianReal 0 1)) :
    IsIsonormal P (unit.constr ℝ X) := by
  classical
  intro x
  --> x : Coeffs ι  ⊢ IsNormal P (((unit.constr ℝ) X) x) (‖x‖ ^ 2)
  obtain ⟨s, c, rfl⟩ : ∃ (s : Finset ι) (c : ι → ℝ), ∑ i ∈ s, c i • unit i = x :=
    ⟨_, _, unit.linearCombination_repr x⟩
  --> ⊢ IsNormal P (((unit.constr ℝ) X) (∑ i ∈ s, c i • unit i)) (‖∑ i ∈ s, c i • unit i‖ ^ 2)
  have := indep.isProbabilityMeasure
  --> this : IsProbabilityMeasure P
  have meas (i) := (hX i).measurable
  --> meas : ∀ (i : ι), Measurable (X i)
  have law (i) := (hX i).hasLaw
  --> law : ∀ (i : ι), HasLaw (X i) (gaussianReal 0 1) P
  have each (i) := (law i).hasGaussianLaw.smul (c i)
  --> each : ∀ (i : ι), HasGaussianLaw (c i • X i) P
  have scaled : iIndepFun (fun i => c i • X i) P := indep.comp (c · * ·) (by fun_prop)
  have sum := (scaled.precomp (Subtype.val_injective (p := (· ∈ s)))).hasGaussianLaw_sum
    fun i : s => each i
  --> sum : HasGaussianLaw (∑ i, c ↑i • X ↑i) P
  rw [Finset.sum_coe_sort s fun i => c i • X i] at sum
  --> sum : HasGaussianLaw (∑ i ∈ s, c i • X i) P
  simp only [map_sum, map_smul, unit.constr_basis]
  --> ⊢ IsNormal P (∑ x ∈ s, c x • X x) (‖∑ i ∈ s, c i • unit i‖ ^ 2)
  refine ⟨by rw [Finset.sum_fn]; fun_prop, sq_nonneg _, ?_⟩
  --> ⊢ Measure.map (∑ x ∈ s, c x • X x) P = gaussianReal 0 (‖∑ i ∈ s, c i • unit i‖ ^ 2).toNNReal
  rw [sum.map_eq_gaussianReal, IndepFun.variance_sum (fun i _ => (each i).memLp_two)
    fun _ _ _ _ => scaled.indepFun,
    Finset.sum_fn, integral_finsetSum _ fun i _ => (each i).integrable,
    ← real_inner_self_eq_norm_sq, (orthonormal_iff_ite.2 inner_unit).inner_sum]
  --> ⊢ gaussianReal (∑ i ∈ s, ∫ (a : Ω), (c i • X i) a ∂P) (∑ i ∈ s, Var[c i • X i; P]).toNNReal = gaussianReal 0 (∑ i ∈ s, (starRingEnd ℝ) (c i) * c i).toNNReal
  simp [integral_const_mul, variance_smul, (law _).variance_eq, (law _).integral_eq, sq]

end Coeffs

/-- Two standard normal vectors at each site. -/
noncomputable abbrev whiteNoise (d : ℕ) : Measure (Site d → Bool × Fin d → ℝ) :=
  .infinitePi fun _ => .infinitePi fun _ => gaussianReal 0 1

/-- The linear function of the noise that has the given coefficients. -/
noncomputable def sample : Coeffs (Site d × Bool × Fin d) →ₗ[ℝ] (Site d → Bool × Fin d → ℝ) → ℝ :=
  Coeffs.unit.constr ℝ fun p ζ => ζ p.1 p.2

theorem isIsonormal_sample : IsIsonormal (whiteNoise d) sample :=
  Coeffs.isIsonormal (iIndepFun_uncurry_infinitePi' (X := fun _ _ => id) _ fun _ _ => measurable_id)
    fun p => (measurePreserving_eval_infinitePi (fun _ => gaussianReal 0 1) p.2).comp
      (measurePreserving_eval_infinitePi _ p.1)

/-- The noise `b`, convolved with a kernel `A` on the sites `F`. -/
noncomputable def convolve (b : Bool) (F : Finset (Site d)) (A : Site d → Fin d → Fin d → ℝ)
    (i : Site d) (k : Fin d) : Coeffs (Site d × Bool × Fin d) :=
  ∑ r ∈ F, ∑ c, A r k c • Coeffs.unit (i + r, b, c)

theorem inner_convolve_left (b F A) (i : Site d) (k x) :
    ⟪convolve b F A i k, x⟫ = ∑ r ∈ F, ∑ c, A r k c * ⟪Coeffs.unit (i + r, b, c), x⟫ := by
  simp only [convolve, sum_inner, real_inner_smul_left]

theorem inner_unit_convolve {F : Finset (Site d)} {A : Site d → Fin d → Fin d → ℝ}
    (hA : ∀ r ∉ F, A r = 0) (b b' : Bool) (i j : Site d) (k l : Fin d) :
    ⟪Coeffs.unit (i, b', k), convolve b F A j l⟫ = if b = b' then A (i - j) l k else 0 := by
  rw [real_inner_comm, inner_convolve_left]
  --> ⊢ ∑ r ∈ F, ∑ c, A r l c * ⟪Coeffs.unit (j + r, b, c), Coeffs.unit (i, b', k)⟫ = if b = b' then A (i - j) l k else 0
  simp +contextual [Coeffs.inner_unit, ite_and, ← eq_sub_iff_add_eq', hA]

/-! ## The state -/

/-- The parameters of a correlated Gaussian crystal. -/
structure GaussianCrystal (d : ℕ) where
  /-- The size of the independent noise at each site. -/
  noise : ℝ
  /-- Kernel `0` gives the displacements, and kernel `1` is its approximate inverse. -/
  kernel : ℕ → Site d → Fin d → Fin d → ℝ
  /-- The support of the kernels. -/
  taps : Finset (Site d)
  /-- The sites that may be correlated with the origin. -/
  reach : Finset (Site d)
  noise_pos : 0 < noise
  kernel_eq_zero : ∀ b, ∀ r ∉ taps, kernel b r = 0
  zero_mem : 0 ∈ taps
  sub_mem : ∀ r ∈ taps, ∀ r' ∈ taps, r - r' ∈ reach

namespace GaussianCrystal

variable (g : GaussianCrystal d) {a : Fin d → Point d} {W : Finset (Site d)} {i j : Site d}

/-- The convolution of kernel `0` with the transpose of kernel `b`. -/
def overlap (b : ℕ) (n : Site d) (k l : Fin d) : ℝ :=
  ∑ r ∈ g.taps, ∑ c, g.kernel 0 r k c * g.kernel b (r + n) l c

/-- The covariance between the displacements of the site `n` and of the origin. -/
def cov (n : Site d) (k l : Fin d) : ℝ :=
  g.noise ^ 2 * (if n = 0 ∧ k = l then 1 else 0) + g.overlap 0 n k l

/-- The covariance matrix of their difference. -/
def bondCov (n : Site d) : Matrix (Fin d) (Fin d) ℝ :=
  .of fun k l => 2 * g.cov 0 k l - g.cov n k l - g.cov n l k

/-- The change of the independent noise that corrects the approximate inverse. -/
noncomputable def correction (n : Site d) (l k : Fin d) : ℝ :=
  ((if n = 0 ∧ k = l then 1 else 0) - g.overlap 1 n k l) / g.noise

/-- A bound on the kinetic energy per site. -/
noncomputable def kinetic : ℝ :=
  (∑ n ∈ g.reach, ∑ l, ∑ k, (g.kernel 1 n l k ^ 2 + g.correction n l k ^ 2)) / 8

/-- The coefficients of a coordinate of a displacement. -/
noncomputable def coeffs (i : Site d) (k : Fin d) : Coeffs (Site d × Bool × Fin d) :=
  g.noise • Coeffs.unit (i, true, k) + convolve false g.taps (g.kernel 0) i k

/-- The displacements. -/
noncomputable def field (ζ : Site d → Bool × Fin d → ℝ) (i : Site d) : Point d :=
  normalPoint sample (g.coeffs i) ζ

theorem taps_subset : g.taps ⊆ g.reach := fun r hr => sub_zero r ▸ g.sub_mem r hr 0 g.zero_mem

theorem ne_zero_of_notMem (far : i ∉ g.reach) : i ≠ 0 :=
  (ne_of_mem_of_not_mem (g.taps_subset g.zero_mem) far).symm

theorem overlap_eq_zero (far : i ∉ g.reach) (b : ℕ) (k l : Fin d) : g.overlap b i k l = 0 :=
  Finset.sum_eq_zero fun r hr => by
    --> ⊢ ∑ c, g.kernel 0 r k c * g.kernel b (r + i) l c = 0
    simp [g.kernel_eq_zero b (r + i) fun mem => far (by simpa using g.sub_mem _ mem r hr)]

theorem inner_coeffs_left (i : Site d) (k x) : ⟪g.coeffs i k, x⟫ =
    g.noise * ⟪Coeffs.unit (i, true, k), x⟫ +
    ∑ r ∈ g.taps, ∑ c, g.kernel 0 r k c * ⟪Coeffs.unit (r + i, false, c), x⟫ := by
  simp only [coeffs, inner_add_left, real_inner_smul_left, inner_convolve_left, add_comm i]

theorem inner_coeffs (i j : Site d) (k l : Fin d) :
    ⟪g.coeffs i k, g.coeffs j l⟫ = g.cov (i - j) k l := by
  rw [inner_coeffs_left]
  --> ⊢ g.noise * ⟪Coeffs.unit (i, true, k), g.coeffs j l⟫ + ∑ r ∈ g.taps, ∑ c, g.kernel 0 r k c * ⟪Coeffs.unit (r + i, false, c), g.coeffs j l⟫ = g.cov (i - j) k l
  simp [coeffs, inner_add_right, inner_smul_right, inner_unit_convolve (g.kernel_eq_zero 0),
    Coeffs.inner_unit, cov, overlap, sub_eq_zero, add_sub_assoc, sq]

theorem gram_bond (i : Site d) : gram ℝ (g.coeffs i - g.coeffs 0) = g.bondCov i := by
  ext k l
  --> k l : Fin d  ⊢ gram ℝ (g.coeffs i - g.coeffs 0) k l = g.bondCov i k l
  simp only [gram_apply, Pi.sub_apply, inner_sub_left, inner_sub_right,
    real_inner_comm (g.coeffs i l) (g.coeffs 0 k)]
  --> ⊢ ⟪g.coeffs i k, g.coeffs i l⟫ - ⟪g.coeffs i l, g.coeffs 0 k⟫ - (⟪g.coeffs i k, g.coeffs 0 l⟫ - ⟪g.coeffs 0 k, g.coeffs 0 l⟫) = g.bondCov i k l
  simp only [inner_coeffs, sub_self, sub_zero, bondCov, of_apply]
  --> ⊢ g.cov 0 k l - g.cov i l k - (g.cov i k l - g.cov 0 k l) = 2 * g.cov 0 k l - g.cov i k l - g.cov i l k
  ring

theorem field_sub (ζ) (i j : Site d) :
    g.field ζ i - g.field ζ j = normalPoint sample (g.coeffs i - g.coeffs j) ζ := by
  ext
  --> i✝ : Fin d
  --> ⊢ (g.field ζ i - g.field ζ j).ofLp i✝ = (normalPoint sample (g.coeffs i - g.coeffs j) ζ).ofLp i✝
  simp [field, normalPoint]

theorem map_bond_le (ne : i ≠ j) :
    (whiteNoise d).map (normalPoint sample (g.coeffs i - g.coeffs j)) ≤
    (normalDensity (g.noise ^ 2) 0).toNNReal ^ d • volume := by
  refine isIsonormal_sample.map_normalPoint_le (y := fun k => g.noise • Coeffs.unit (i, true, k))
    (pow_pos g.noise_pos 2) (fun k l => ?_) fun k l => ?_ <;>
  simp [inner_smul_left, inner_smul_right, inner_sub_left, inner_coeffs_left, Coeffs.inner_unit, sq,
    ne.symm]

theorem isLocalField : IsLocalField (whiteNoise d) g.field g.reach := by
  have explicit (ζ i k) : g.field ζ i k =
      g.noise * ζ i (true, k) + ∑ r ∈ g.taps, ∑ c, g.kernel 0 r k c * ζ (i + r) (false, c) := by
    simp [field, normalPoint, coeffs, convolve, sample]
  rw [show g.field = fun ζ i => g.field (fun r => ζ (i + r)) 0 by ext; /-> x✝¹ : Site d → Bool × Fin d → ℝ;  x✝ : Site d;  i✝ : Fin d  ⊢ (g.field x✝¹ x✝).ofLp i✝ = (g.field (fun r => x✝¹ (x✝ + r)) 0).ofLp i✝ -/ simp [explicit]]
  --> ⊢ IsLocalField (whiteNoise d) (fun ζ i => g.field (fun r => ζ (i + r)) 0) ↑g.reach
  exact isLocalField_of_dependsOn _ (m := (g.field · 0))
    (isIsonormal_sample.measurable_normalPoint _)
    (fun ζ ζ' same => by ext; simp +contextual [explicit, same, g.zero_mem]) g.sub_mem

/-- A Gaussian crystal is a trial state, with at most the kinetic energy `g.kinetic` per site. -/
theorem isCrystalState : IsCrystalState (whiteNoise d) g.field g.reach g.kinetic where
  toIsLocalField := g.isLocalField
  density i j ne := by
    --> ⊢ (fun i j => HasBoundedDensity (whiteNoise d) fun ω => g.field ω i - g.field ω j) i j
    simpa only [field_sub] using ⟨isIsonormal_sample.measurable_normalPoint _, _, g.map_bond_le ne⟩
  kinetic {M} s inj := by
    --> ⊢ KineticLe (whiteNoise d) (fun x => g.field x ∘ s) (↑M * g.kinetic)
    let z (j l) := convolve false g.reach (g.kernel 1) j l + convolve true g.reach g.correction j l
    have h₁ := inner_unit_convolve fun r (hr : r ∉ g.reach) =>
      g.kernel_eq_zero 1 r fun mem => hr (g.taps_subset mem)
    --> h₁ : ∀ (b b' : Bool) (i j : Site d) (k l : Fin d), ⟪Coeffs.unit (i, b', k), convolve b g.reach (g.kernel 1) j l⟫ = if b = b' then g.kernel 1 (i - j) l k else 0
    have h₂ := inner_unit_convolve (A := g.correction) fun r (hr : r ∉ g.reach) => by
      --> r : Site d;  hr : r ∉ g.reach  ⊢ g.correction r = 0
      ext
      --> x✝¹ x✝ : Fin d  ⊢ g.correction r x✝¹ x✝ = 0 x✝¹ x✝
      simp [correction, g.overlap_eq_zero hr, g.ne_zero_of_notMem hr]
    --> h₂ : ∀ (b b' : Bool) (i j : Site d) (k l : Fin d), ⟪Coeffs.unit (i, b', k), convolve b g.reach g.correction j l⟫ = if b = b' then g.correction (i - j) l k else 0
    have norm (j) : (∑ l, ‖z j l‖ ^ 2) / 8 = g.kinetic := by
      simp only [← real_inner_self_eq_norm_sq, z, inner_add_left, inner_convolve_left]
      --> ⊢ (∑ x, (∑ r ∈ g.reach, ∑ c, g.kernel 1 r x c * ⟪Coeffs.unit (j + r, false, c), convolve false g.reach (g.kernel 1) j x + convolve true g.reach g.correction j x⟫ + ∑ r ∈ g.reach, ∑ c, g.correction r x c * ⟪Coeffs.unit (j + r, true, c), convolve false g.reach (g.kernel 1) j x + convolve true g.reach g.correction j x⟫)) / 8 = g.kinetic
      simp [inner_add_right, h₁, h₂, kinetic, Finset.sum_add_distrib,
        Finset.sum_comm (γ := Site d), sq]
    have := isIsonormal_sample.kineticLe (x := fun i => g.coeffs (s i)) (z := fun j => z (s j))
      fun i k j l => by
        --> i : Fin M;  k : Fin d;  j : Fin M;  l : Fin d
        --> ⊢ ⟪g.coeffs (s i) k, z (s j) l⟫ = if i = j ∧ k = l then 1 else 0
        rw [inner_coeffs_left]
        --> ⊢ g.noise * ⟪Coeffs.unit (s i, true, k), z (s j) l⟫ + ∑ r ∈ g.taps, ∑ c, g.kernel 0 r k c * ⟪Coeffs.unit (r + s i, false, c), z (s j) l⟫ = if i = j ∧ k = l then 1 else 0
        simp [z, inner_add_right, h₁, h₂, correction, mul_div_cancel₀ _ g.noise_pos.ne', overlap,
          add_sub_assoc, sub_eq_zero, inj.eq_iff]
    --> this : KineticLe (whiteNoise d) (fun ω i => normalPoint sample (g.coeffs (s i)) ω) ((∑ i, ∑ k, ‖z (s i) k‖ ^ 2) / 8)
    rwa [Finset.sum_div, Finset.sum_congr rfl fun _ _ => norm _, Fin.sum_const, nsmul_eq_mul]
      at this

/-! ## Tests -/

theorem isNormal_sum (s : Finset ι) (site : ι → Site d) (c : ι → Point d) :
    IsNormal (whiteNoise d) (fun ζ => ∑ i ∈ s, ⟪c i, g.field ζ (site i)⟫)
      (∑ i ∈ s, ∑ j ∈ s, ∑ k, ∑ l, c i k * (g.cov (site i - site j) k l * c j l)) := by
  have := isIsonormal_sample (∑ i ∈ s, component (c i) (g.coeffs (site i)))
  --> this : IsNormal (whiteNoise d) (sample (∑ i ∈ s, component (c i) (g.coeffs (site i)))) (‖∑ i ∈ s, component (c i) (g.coeffs (site i))‖ ^ 2)
  rw [← real_inner_self_eq_norm_sq, sum_inner] at this
  --> this : IsNormal (whiteNoise d) … (∑ i ∈ s, ⟪component (c i) (g.coeffs (site i)), …⟫)
  simpa only [inner_sum, inner_component, inner_coeffs, field, inner_normalPoint, map_sum,
    Finset.sum_fn] using this

/-- The price of excluding the exchange of a pair, if `q` is uncorrelated with the bond `R`. -/
theorem affords_bond_ne (zero : 0 ∈ W) (hi : i ∈ W) {R q : Point d} (hR : sitePos a i = R)
    {v v' δ : ℝ} (along : R ⬝ᵥ g.bondCov i *ᵥ R = v) (across : q ⬝ᵥ g.bondCov i *ᵥ q = v')
    (ortho : R ⬝ᵥ g.bondCov i *ᵥ q = 0) (hv : 0 < v) (hv' : 0 < v') (hδ : 0 < δ) :
    letI close := meanAlarm v (‖R‖ ^ 2) δ * (normalDensity v' 0 * 2)
    Affords (whiteNoise d) g.field W (fun v w => bond a i v ≠ -bond a i w)
      (2 * ‖R‖ ^ 2 * meanKick v (‖R‖ ^ 2) δ + 5 / 8 * ‖q‖ ^ 2 * close) (5 / 2 * close) := by
  have ne : R ≠ 0 := fun h => by simp [← along, h] at hv
  set x := g.coeffs i - g.coeffs 0
  set κ := ‖R‖ ^ 2 / v + δ
  have form (p q : Point d) : ⟪component p x, component q x⟫ = p ⬝ᵥ g.bondCov i *ᵥ q := by
    simp only [← gram_bond, inner_component, dotProduct, mulVec, Finset.mul_sum, gram_apply, x]
  have hX := isIsonormal_sample (-component R x)
  --> hX : IsNormal (whiteNoise d) (sample (-component R x)) (‖-component R x‖ ^ 2)
  have hY := isIsonormal_sample (component q x)
  --> hY : IsNormal (whiteNoise d) (sample (component q x)) (‖component q x‖ ^ 2)
  simp only [norm_neg, ← real_inner_self_eq_norm_sq, form, along, across] at hX hY
  --> hX : IsNormal (whiteNoise d) (sample (-component R x)) v
  --> hY : IsNormal (whiteNoise d) (sample (component q x)) v'
  have indep := (isIsonormal_sample.indepFun (x := fun _ : Unit => -component R x)
    (y := fun _ : Unit => component q x) (by simp [form, ortho])).comp
    (φ := fun t => alarm κ (t () - ‖R‖ ^ 2)) (ψ := fun t => exp (-|⟪q, R⟫ + t ()|)) (by fun_prop)
    (by fun_prop)
  --> indep : ((fun t => alarm κ (t () - ‖R‖ ^ 2)) ∘ fun ω i => sample (-component R x) ω) ⟂ᵢ[whiteNoise d] (fun t => rexp (-|⟪q, R⟫ + t ()|)) ∘ fun ω j => sample (component q x) ω
  have close := (hX.meanLe_alarm (s := ‖R‖ ^ 2) hv (by positivity) hδ).mul_indep
    (hY.meanLe_exp_neg_abs hv' ⟪q, R⟫) indep (fun _ => alarm_nonneg ..) fun _ => exp_nonneg _
  --> close : MeanLe (whiteNoise d) (fun ω => alarm (‖R‖ ^ 2 / v + δ) (sample (-component R x) ω - ‖R‖ ^ 2) * rexp (-|⟪q, R⟫ + sample (component q x) ω|)) (meanAlarm v (‖R‖ ^ 2) δ * (normalDensity v' 0 * 2))
  have first (ζ) : ⟪-R, bond a i (g.field ζ)⟫ = sample (-component R x) ζ - ‖R‖ ^ 2 := by
    simp [bond, hR, field_sub, inner_add_right, inner_normalPoint, neg_add_eq_sub, x]
  have second (ζ) : ⟪q, bond a i (g.field ζ)⟫ = ⟪q, R⟫ + sample (component q x) ζ := by
    simp [bond, hR, field_sub, inner_add_right, inner_normalPoint, x]
  refine ⟨_, fun v => 5 / 2 * (alarm κ ⟪-R, bond a i v⟫ * exp (-|⟪q, bond a i v⟫|)),
    (enforces_bond_ne (κ := κ) zero hi (fun h => ne (by simp [← hR, h])) (by positivity) R q).mono
      (fun _ => le_rfl) fun v => (mul_le_mul_of_nonneg_left (min_le_right ..)
        (alarm_nonneg ..)).trans_eq (by rw [one_mul]; ring), ?_, ?_⟩
  --> ⊢ MeanLe (whiteNoise d) (fun ω => swapCost κ R q (bond a i (g.field ω))) …
  all_goals simp only [swapCost, first, second]
  --> ⊢ MeanLe (whiteNoise d) (fun ω => 2 * ‖R‖ ^ 2 * kick κ (sample (-component R x) ω - ‖R‖ ^ 2) + 5 / 8 * ‖q‖ ^ 2 * (alarm κ (sample (-component R x) ω - ‖R‖ ^ 2) * rexp (-|⟪q, R⟫ + sample (component q x) ω|))) …
  · exact ((hX.meanLe_kick hv hδ).const_mul (by positivity)).add (close.const_mul (by positivity))
  --> ⊢ MeanLe (whiteNoise d) (fun ω => 5 / 2 * (alarm κ (sample (-component R x) ω - ‖R‖ ^ 2) * rexp (-|⟪q, R⟫ + sample (component q x) ω|))) (5 / 2 * …)
  · exact close.const_mul (by positivity)

end GaussianCrystal

end Jellium.Crystal

end Crystal.Gaussian

/-! # Part 9. Infinitely many inequalities from finitely many

This part has no physics. It is numerical analysis: how a finite computation can show that a
function, or a matrix of functions, is nonnegative on a whole region.
-/

section Radial.Enclosure

/-! # Polynomial enclosures on the unit interval

A function is enclosed by a polynomial and a bound on the error. Enclosures can be added, multiplied
by polynomials and integrated, and Bernstein's basis turns them into proofs of positivity. -/

open Finset

namespace Jellium

/-- On `[0, 1]`, `f` is within `ε` of the polynomial with the `n` coefficients `T`. -/
def Encloses (f : ℝ → ℝ) (n : ℕ) (T : ℕ → ℝ) (ε : ℝ) : Prop :=
  ∀ u ∈ Set.Icc (0 : ℝ) 1, |f u - ∑ k ∈ range n, T k * u ^ k| ≤ ε

/-- The binomial theorem, over any range that is long enough. -/
theorem add_pow_eq_sum_range (x y : ℝ) {m n : ℕ} (h : m < n) :
    (x + y) ^ m = ∑ l ∈ range n, x ^ l * y ^ (m - l) * m.choose l :=
  (add_pow x y m).trans <| sum_subset (range_mono h) fun l _ hl => by
    simp [Nat.choose_eq_zero_of_lt (by simpa using hl : m < l)]

theorem pow_eq_sum_bernstein (u : ℝ) {k n : ℕ} (h : k ≤ n) :
    u ^ k = ∑ l ∈ range (n + 1), (n - k).choose l * ((1 - u) ^ l * u ^ (n - l)) := by
  rw [show u ^ k = u ^ k * (1 - u + u) ^ (n - k) by simp,
    add_pow_eq_sum_range _ _ (Nat.sub_lt_succ n k), mul_sum]
  --> ⊢ ∑ i ∈ range n.succ, u ^ k * ((1 - u) ^ i * u ^ (n - k - i) * ↑((n - k).choose i)) = …
  refine sum_congr rfl fun l _ => ?_
  --> l : ℕ;  x✝ : l ∈ range (n + 1)  ⊢ u ^ k * ((1 - u) ^ l * u ^ (n - k - l) * ↑((n - k).choose l)) = …
  rcases lt_or_ge (n - k) l with hl | hl
  --> hl : n - k < l
  · simp [Nat.choose_eq_zero_of_lt hl]
  --> hl : l ≤ n - k
  · rw [show n - l = k + (n - k - l) by omega]
    --> ⊢ … = ↑((n - k).choose l) * ((1 - u) ^ l * u ^ (k + (n - k - l)))
    ring

/-- The mean value inequality, on part of the unit interval. -/
theorem abs_le_of_abs_deriv_le {f f' : ℝ → ℝ} {u ε : ℝ} (hf : ∀ t, HasDerivAt f (f' t) t)
    (zero : f 0 = 0) (hu : u ∈ Set.Icc 0 1) (le : ∀ t ∈ Set.Icc 0 u, |f' t| ≤ ε) : |f u| ≤ ε := by
  have := norm_image_sub_le_of_norm_deriv_le_segment' (fun t _ => (hf t).hasDerivWithinAt)
    (fun t ht => le t (Set.Ico_subset_Icc_self ht)) u ⟨hu.1, le_rfl⟩
  --> this : ‖f u - f 0‖ ≤ ε * (u - 0)
  rw [zero, sub_zero, sub_zero] at this
  --> this : ‖f u‖ ≤ ε * u
  exact this.trans (mul_le_of_le_one_right ((abs_nonneg _).trans (le 0 ⟨le_rfl, hu.1⟩)) hu.2)

/-- A point between the first knot and the last lies on one of the pieces. -/
theorem exists_knot_piece {knot : ℕ → ℝ} {n : ℕ} {x : ℝ} (first : knot 0 ≤ x) (last : x < knot n) :
    ∃ i < n, 0 ≤ knot (i + 1) - knot i ∧
      ∃ u ∈ Set.Icc (0 : ℝ) 1, x = knot i + (knot (i + 1) - knot i) * u := by
  obtain ⟨i, hi, left, right⟩ := Set.mem_iUnion₂.1 (Ico_subset_biUnion_Ico n knot ⟨first, last⟩)
  --> i : ℕ;  hi : i ∈ range n;  left : knot i ≤ x;  right : x < knot (i + 1)
  have step : 0 < knot (i + 1) - knot i := by linarith
  exact ⟨i, mem_range.1 hi, step.le, (x - knot i) / (knot (i + 1) - knot i),
    ⟨by bound, by bound⟩, by field_simp; /-> ⊢ x = knot i + (x - knot i) -/ ring⟩

namespace Encloses

variable {f : ℝ → ℝ} {n : ℕ} {T : ℕ → ℝ} {ε : ℝ}

protected theorem sum {ι : Type*} {s : Finset ι} {f : ι → ℝ → ℝ} {T : ι → ℕ → ℝ} {ε : ι → ℝ}
    (h : ∀ j ∈ s, Encloses (f j) n (T j) (ε j)) :
    Encloses (fun u => ∑ j ∈ s, f j u) n (fun k => ∑ j ∈ s, T j k) (∑ j ∈ s, ε j) := fun u hu => by
  --> ⊢ |(fun u => ∑ j ∈ s, f j u) u - ∑ k ∈ range n, (fun k => ∑ j ∈ s, T j k) k * u ^ k| ≤ ∑ j ∈ s, ε j
  simp only [sum_mul]
  --> ⊢ |∑ j ∈ s, f j u - ∑ x ∈ range n, ∑ i ∈ s, T i x * u ^ x| ≤ ∑ j ∈ s, ε j
  rw [sum_comm, ← sum_sub_distrib]
  --> ⊢ |∑ x ∈ s, (f x u - ∑ x_1 ∈ range n, T x x_1 * u ^ x_1)| ≤ ∑ j ∈ s, ε j
  exact (abs_sum_le_sum_abs _ _).trans (sum_le_sum fun j hj => h j hj u hu)

theorem monomial_mul (h : Encloses f n T ε) (q : ℝ) {l D : ℕ} (hl : l ≤ D) :
    Encloses (fun u => q * u ^ l * f u) (D + n)
      (fun k => if l ≤ k ∧ k < l + n then q * T (k - l) else 0) (|q| * ε) := fun u hu => by
  --> ⊢ |(fun u => q * u ^ l * f u) u - ∑ k ∈ range (D + n), (fun k => if l ≤ k ∧ k < l + n then q * T (k - l) else 0) k * u ^ k| ≤ |q| * ε
  have window : {k ∈ range (D + n) | l ≤ k ∧ k < l + n} = Ico l (l + n) := by ext; simp; /-> ⊢ l ≤ a✝ → a✝ < l + n → a✝ < D + n -/ omega
  simp only [ite_mul, zero_mul, ← sum_filter, window, sum_Ico_eq_sum_range, add_tsub_cancel_left,
    pow_add, mul_mul_mul_comm q (T _), ← mul_sum, ← mul_sub, abs_mul]
  --> ⊢ |q| * |u ^ l| * |f u - ∑ i ∈ range n, T i * u ^ i| ≤ |q| * ε
  grw [abs_of_nonneg (pow_nonneg hu.1 l), pow_le_one₀ hu.1 hu.2, h u hu, mul_one]

theorem polynomial_mul (h : Encloses f n T ε) (D : ℕ) (q : ℕ → ℝ) :
    Encloses (fun u => (∑ l ∈ range D, q l * u ^ l) * f u) (D + n)
      (fun k => ∑ l ∈ range D, if l ≤ k ∧ k < l + n then q l * T (k - l) else 0)
      ((∑ l ∈ range D, |q l|) * ε) := by
  simp only [sum_mul]
  --> ⊢ Encloses (fun u => ∑ i ∈ range D, q i * u ^ i * f u) (D + n) … (∑ i ∈ range D, |q i| * ε)
  exact .sum fun l hl => h.monomial_mul (q l) (mem_range_le hl)

/-- An enclosure can be integrated term by term. -/
theorem primitive (h : Encloses f n T ε) {F : ℝ → ℝ} {a : ℝ} (hF : ∀ u, HasDerivAt F (a * f u) u) :
    Encloses F (n + 1) (fun k => if k = 0 then F 0 else a * T (k - 1) / k) (|a| * ε) := by
  have deriv (T : ℕ → ℝ) (t) := (hF t).fun_sub
    (.fun_sum (u := range (n + 1)) fun k _ => (hasDerivAt_pow k t).const_mul (T k))
  --> deriv : ∀ (T : ℕ → ℝ) (t : ℝ), HasDerivAt (fun i => F i - ∑ i_1 ∈ range (n + 1), T i_1 * i ^ i_1) (a * f t - ∑ i ∈ range (n + 1), T i * (↑i * t ^ (i - 1))) t
  intro u hu
  --> u : ℝ;  hu : u ∈ Set.Icc 0 1
  --> ⊢ |F u - ∑ k ∈ range (n + 1), (fun k => if k = 0 then F 0 else a * T (k - 1) / ↑k) k * u ^ k| ≤ |a| * ε
  apply abs_le_of_abs_deriv_le (deriv _) (by simp [sum_range_succ']) hu
  --> ⊢ ∀ t ∈ Set.Icc 0 u, |a * f t - ∑ i ∈ range (n + 1), (if i = 0 then F 0 else a * T (i - 1) / ↑i) * (↑i * t ^ (i - 1))| ≤ |a| * ε
  intro t ht
  --> t : ℝ;  ht : t ∈ Set.Icc 0 u
  grw [← h t ⟨ht.1, ht.2.trans hu.2⟩, ← abs_mul]
  --> ⊢ … ≤ |a * (f t - ∑ k ∈ range n, T k * t ^ k)|
  simp [sum_range_succ', mul_sub, mul_sum, ← mul_assoc, Nat.cast_add_one_ne_zero]

/-- A function is nonnegative if the Bernstein coefficients of its enclosure exceed the error. -/
theorem nonneg (h : Encloses f n T ε)
    (test : ∀ l < n + 1, ε * n.choose l ≤ ∑ k ∈ range n, T k * (n - k).choose l) {u : ℝ}
    (hu : u ∈ Set.Icc 0 1) : 0 ≤ f u := by
  suffices ε * u ^ 0 ≤ ∑ k ∈ range n, T k * u ^ k by linarith [(abs_le.1 (h u hu)).1]
  rw [sum_congr rfl fun k hk => by rw [pow_eq_sum_bernstein u (mem_range_le hk), mul_sum],
    pow_eq_sum_bernstein u n.zero_le, mul_sum, sum_comm]
  --> ⊢ ∑ i ∈ range (n + 1), ε * (↑((n - 0).choose i) * ((1 - u) ^ i * u ^ (n - i))) ≤ ∑ y ∈ range (n + 1), ∑ x ∈ range n, T x * (↑((n - x).choose y) * ((1 - u) ^ y * u ^ (n - y)))
  refine sum_le_sum fun l hl => ?_
  --> l : ℕ;  hl : l ∈ range (n + 1)
  --> ⊢ ε * (↑((n - 0).choose l) * ((1 - u) ^ l * u ^ (n - l))) ≤ ∑ x ∈ range n, T x * (↑((n - x).choose l) * ((1 - u) ^ l * u ^ (n - l)))
  simpa only [sum_mul, mul_assoc, Nat.sub_zero] using mul_le_mul_of_nonneg_right
    (test l (mem_range.1 hl)) (mul_nonneg (pow_nonneg (sub_nonneg.2 hu.2) l) (pow_nonneg hu.1 _))

end Encloses

end Jellium

end Radial.Enclosure

section Radial.Bell

/-! # A test for sums of polynomials times Gaussians and error functions

To show that such a sum is nonnegative on `[0, ∞)`, we enclose it on finitely many pieces. The
Taylor series of all terms are added before anything is estimated, so cancellations cost nothing.
The remainder of a Gaussian comes from its differential equation, which is stable in the direction
in which the Gaussian decays. Beyond the last piece, the widest Gaussians dominate. -/

open Finset Real MeasureTheory

namespace Jellium

variable {c h : ℝ}

/-- The Gaussian `exp (-s ^ 2)` if `kind` is zero, and otherwise `erfc s`. -/
noncomputable def bell (kind : ℕ) (s : ℝ) : ℝ :=
  if kind = 0 then exp (-s ^ 2) else 1 - Numerics.erf s

theorem one_sub_erf_eq_integral (s : ℝ) :
    1 - Numerics.erf s = 2 / √π * ∫ t in Set.Ioi s, exp (-t ^ 2) := by
  have integrable := integrable_exp_neg_mul_sq one_pos
  have total := integral_gaussian_Ioi 1
  simp only [neg_mul, one_mul, div_one] at integrable total
  rw [Numerics.erf, ← intervalIntegral.integral_Ioi_sub_Ioi' integrable.integrableOn
    integrable.integrableOn, total]
  field_simp
  ring

theorem bell_nonneg (kind : ℕ) (s : ℝ) : 0 ≤ bell kind s := by
  rw [bell, one_sub_erf_eq_integral]
  --> ⊢ 0 ≤ if kind = 0 then rexp (-s ^ 2) else 2 / √π * ∫ (t : ℝ) in Set.Ioi s, rexp (-t ^ 2)
  positivity

/-! ## Taylor series -/

/-- The Taylor coefficients of `u ↦ exp (-(c + h * u) ^ 2)`. -/
noncomputable def gaussSeries (c h : ℝ) (k : ℕ) : ℝ :=
  if k = 0 then exp (-c ^ 2) else
    -2 * h / k * (c * gaussSeries c h (k - 1) + if k = 1 then 0 else h * gaussSeries c h (k - 2))

/-- By how much the Taylor polynomial of degree `n` misses the Gaussian's differential equation. -/
noncomputable def gaussResidual (c h : ℝ) (n : ℕ) : ℝ :=
  (n + 1) * |gaussSeries c h (n + 1)| + 2 * h ^ 2 * |gaussSeries c h n|

theorem hasDerivAt_gaussSeries (c h u : ℝ) (n : ℕ) : HasDerivAt
    (fun u => (∑ k ∈ range (n + 1), gaussSeries c h k * u ^ k) * exp ((c + h * u) ^ 2))
    ((2 * h ^ 2 * gaussSeries c h n * u ^ (n + 1) - (n + 1) * gaussSeries c h (n + 1) * u ^ n) *
      exp ((c + h * u) ^ 2)) u := by
  have term (k) := ((hasDerivAt_pow k u).const_mul (gaussSeries c h k)).fun_mul
    (((hasDerivAt_const_mul h).const_add c).fun_pow 2).exp
  --> term : ∀ (k : ℕ), HasDerivAt (fun i => gaussSeries c h k * i ^ k * rexp ((c + h * i) ^ 2)) (gaussSeries c h k * (↑k * u ^ (k - 1)) * rexp ((c + h * u) ^ 2) + gaussSeries c h k * u ^ k * (rexp ((c + h * u) ^ 2) * (↑2 * (c + h * u) ^ (2 - 1) * h))) u
  induction n with
  | zero =>
    --> ⊢ HasDerivAt (fun u => (∑ k ∈ range (0 + 1), gaussSeries c h k * u ^ k) * rexp ((c + h * u) ^ 2)) ((2 * h ^ 2 * gaussSeries c h 0 * u ^ (0 + 1) - (↑0 + 1) * gaussSeries c h (0 + 1) * u ^ 0) * rexp ((c + h * u) ^ 2)) u
    simp only [zero_add, sum_range_one]
    --> ⊢ HasDerivAt (fun u => gaussSeries c h 0 * u ^ 0 * rexp ((c + h * u) ^ 2)) ((2 * h ^ 2 * gaussSeries c h 0 * u ^ 1 - (↑0 + 1) * gaussSeries c h 1 * u ^ 0) * rexp ((c + h * u) ^ 2)) u
    refine (term 0).congr_deriv ?_
    --> ⊢ gaussSeries c h 0 * (↑0 * u ^ (0 - 1)) * rexp ((c + h * u) ^ 2) + gaussSeries c h 0 * u ^ 0 * (rexp ((c + h * u) ^ 2) * (↑2 * (c + h * u) ^ (2 - 1) * h)) = … * rexp ((c + h * u) ^ 2)
    rw [gaussSeries.eq_1 c h 1]
    --> ⊢ … = (… - ((↑0 + 1) * if 1 = 0 then rexp (-c ^ 2) else -2 * h / ↑1 * (c * gaussSeries c h (1 - 1) + if 1 = 1 then 0 else h * gaussSeries c h (1 - 2))) * u ^ 0) * rexp ((c + h * u) ^ 2)
    simp
    --> ⊢ gaussSeries c h 0 * (rexp ((c + h * u) ^ 2) * (2 * (c + h * u) * h)) = (2 * h ^ 2 * gaussSeries c h 0 * u + 2 * h * (c * gaussSeries c h 0)) * rexp ((c + h * u) ^ 2)
    ring
  | succ n ih =>
    --> ih : HasDerivAt (fun u => (∑ k ∈ range (n + 1), gaussSeries c h k * u ^ k) * rexp ((c + h * u) ^ 2)) ((2 * h ^ 2 * gaussSeries c h n * u ^ (n + 1) - (↑n + 1) * gaussSeries c h (n + 1) * u ^ n) * rexp ((c + h * u) ^ 2)) u
    --> ⊢ HasDerivAt (fun u => (∑ k ∈ range (n + 1 + 1), gaussSeries c h k * u ^ k) * rexp ((c + h * u) ^ 2)) ((2 * h ^ 2 * gaussSeries c h (n + 1) * u ^ (n + 1 + 1) - (↑(n + 1) + 1) * gaussSeries c h (n + 1 + 1) * u ^ (n + 1)) * rexp ((c + h * u) ^ 2)) u
    simp only [sum_range_succ _ (n + 1), add_mul (∑ _ ∈ _, _ : ℝ)]
    --> ⊢ HasDerivAt (fun u => (∑ k ∈ range (n + 1), gaussSeries c h k * u ^ k) * rexp ((c + h * u) ^ 2) + gaussSeries c h (n + 1) * u ^ (n + 1) * rexp ((c + h * u) ^ 2)) … u
    refine (ih.add (term (n + 1))).congr_deriv ?_
    --> ⊢ (2 * h ^ 2 * gaussSeries c h n * u ^ (n + 1) - (↑n + 1) * gaussSeries c h (n + 1) * u ^ n) * rexp ((c + h * u) ^ 2) + (gaussSeries c h (n + 1) * (↑(n + 1) * u ^ (n + 1 - 1)) * rexp ((c + h * u) ^ 2) + … * (rexp ((c + h * u) ^ 2) * (↑2 * (c + h * u) ^ (2 - 1) * h))) = … * rexp ((c + h * u) ^ 2)
    rw [gaussSeries.eq_1 c h (n + 1 + 1)]
    --> ⊢ … = (… - ((↑(n + 1) + 1) * if n + 1 + 1 = 0 then rexp (-c ^ 2) else -2 * h / ↑(n + 1 + 1) * (c * gaussSeries c h (n + 1 + 1 - 1) + if n + 1 + 1 = 1 then 0 else h * gaussSeries c h (n + 1 + 1 - 2))) * u ^ (n + 1)) * rexp ((c + h * u) ^ 2)
    simp [field]
    --> ⊢ … - … + gaussSeries c h (n + 1) * ((↑n + 1) * u ^ n + 2 * h * u ^ (n + 1) * (c + h * u)) = 2 * h * (h * gaussSeries c h (n + 1) * u ^ (n + 1 + 1) + u ^ (n + 1) * (gaussSeries c h (n + 1) * c + h * gaussSeries c h n))
    ring

/-- Where a Gaussian decreases, the error of its Taylor polynomial is at most the residual. -/
theorem encloses_gaussSeries (hc : 0 ≤ c) (hh : 0 ≤ h) (n : ℕ) :
    Encloses (fun u => exp (-(c + h * u) ^ 2)) (n + 1) (gaussSeries c h) (gaussResidual c h n) := by
  intro u hu
  --> u : ℝ;  hu : u ∈ Set.Icc 0 1
  --> ⊢ |(fun u => rexp (-(c + h * u) ^ 2)) u - ∑ k ∈ range (n + 1), gaussSeries c h k * u ^ k| ≤ gaussResidual c h n
  rw [← mul_le_mul_iff_left₀ (abs_pos.2 (exp_ne_zero ((c + h * u) ^ 2))), ← abs_mul, sub_mul,
    ← exp_add, neg_add_cancel, exp_zero]
  --> ⊢ |1 - (∑ k ∈ range (n + 1), gaussSeries c h k * u ^ k) * rexp ((c + h * u) ^ 2)| ≤ gaussResidual c h n * |rexp ((c + h * u) ^ 2)|
  apply abs_le_of_abs_deriv_le (fun t => (hasDerivAt_gaussSeries c h t n).const_sub 1)
    (by simp [sum_range_succ', gaussSeries.eq_1 c h 0, ← exp_add]) hu
  --> ⊢ ∀ t ∈ Set.Icc 0 u, |(-((2 * h ^ 2 * gaussSeries c h n * t ^ (n + 1) - (↑n + 1) * gaussSeries c h (n + 1) * t ^ n) * rexp ((c + h * t) ^ 2)))| ≤ …
  intro t ⟨ht, htu⟩
  --> t : ℝ;  ht : 0 ≤ t;  htu : t ≤ u
  have small (a : ℝ) (m : ℕ) : |a * t ^ m| ≤ |a| := by
    grw [abs_mul, abs_of_nonneg (pow_nonneg ht m), pow_le_one₀ ht (htu.trans hu.2), mul_one]
  grw [abs_neg, abs_mul, abs_exp, abs_exp, abs_sub, small, small, htu, add_comm]
  --> ⊢ (|(↑n + 1) * gaussSeries c h (n + 1)| + |2 * h ^ 2 * gaussSeries c h n|) * rexp ((c + h * u) ^ 2) ≤ gaussResidual c h n * rexp ((c + h * u) ^ 2)
  simp [gaussResidual, abs_of_pos (n.cast_add_one_pos (α := ℝ))]

/-- The Taylor coefficients of `u ↦ bell kind (c + h * u)`. -/
noncomputable def bellSeries (kind : ℕ) (c h : ℝ) (k : ℕ) : ℝ :=
  if kind = 0 then gaussSeries c h k else
    if k = 0 then 1 - Numerics.erf c else -2 / √π * h * gaussSeries c h (k - 1) / k

/-- A bound on the error of the first `n + 2` terms of `bellSeries`. -/
noncomputable def bellRemainder (kind : ℕ) (c h : ℝ) (n : ℕ) : ℝ :=
  if kind = 0 then gaussResidual c h (n + 1) else |-2 / √π * h| * gaussResidual c h n

/-- The enclosure of a bell on `[c, c + h]`. That of `erfc` comes from integrating the
Gaussian's. -/
theorem encloses_bellSeries (kind : ℕ) (hc : 0 ≤ c) (hh : 0 ≤ h) (n : ℕ) :
    Encloses (fun u => bell kind (c + h * u)) (n + 2) (bellSeries kind c h)
      (bellRemainder kind c h n) := by
  unfold bell bellSeries bellRemainder
  --> ⊢ Encloses (fun u => if kind = 0 then rexp (-(c + h * u) ^ 2) else 1 - Numerics.erf (c + h * u)) (n + 2) (fun k => if kind = 0 then gaussSeries c h k else if k = 0 then 1 - Numerics.erf c else -2 / √π * h * gaussSeries c h (k - 1) / ↑k) (if kind = 0 then gaussResidual c h (n + 1) else |-2 / √π * h| * gaussResidual c h n)
  split_ifs
  --> h✝ : kind = 0
  --> ⊢ Encloses (fun u => rexp (-(c + h * u) ^ 2)) (n + 2) (fun k => gaussSeries c h k) (gaussResidual c h (n + 1))
  · exact encloses_gaussSeries hc hh _
  --> h✝ : ¬kind = 0
  --> ⊢ Encloses (fun u => 1 - Numerics.erf (c + h * u)) (n + 2) (fun k => …) (|-2 / √π * h| * gaussResidual c h n)
  have erf (s) : HasDerivAt Numerics.erf (2 / √π * exp (-s ^ 2)) s :=
    (Continuous.integral_hasStrictDerivAt (by fun_prop) 0 s).hasDerivAt.const_mul _
  simpa using (encloses_gaussSeries hc hh n).primitive (a := -2 / √π * h) fun u =>
    (((erf _).comp u ((hasDerivAt_const_mul h).const_add c)).const_sub 1).congr_deriv (by ring)

/-! ## Tails -/

/-- Beyond its maximum, `x ^ m * exp (-a * x ^ 2)` decreases. -/
theorem pow_mul_gaussian_le {a X x : ℝ} {m : ℕ} (hX : 0 < X) (hx : X ≤ x) (hm : m ≤ 2 * a * X ^ 2) :
    x ^ m * exp (-a * x ^ 2) ≤ X ^ m * exp (-a * X ^ 2) := by
  obtain ⟨s, hs, rfl⟩ : ∃ s, 0 ≤ s ∧ x = X * (s + 1) :=
    ⟨(x - X) / X, by bound, by field_simp; /-> ⊢ x = x - X + X -/ ring⟩
  --> ⊢ (X * (s + 1)) ^ m * rexp (-a * (X * (s + 1)) ^ 2) ≤ X ^ m * rexp (-a * X ^ 2)
  have : (s + 1) ^ m ≤ exp (m * s) := by grw [exp_nat_mul, add_one_le_exp s]
  grw [mul_pow X _ m, this, mul_assoc, ← exp_add]
  --> ⊢ X ^ m * rexp (↑m * s + -a * (X * (s + 1)) ^ 2) ≤ X ^ m * rexp (-a * X ^ 2)
  gcongr _ * exp ?_
  --> ⊢ ↑m * s + -a * (X * (s + 1)) ^ 2 ≤ -a * X ^ 2
  linarith [mul_le_mul_of_nonneg_right hm hs, mul_nonneg (m.cast_nonneg.trans hm) (sq_nonneg s)]

/-- Beyond `X`, a term is bounded below by a multiple of `exp (-γ * x ^ 2)`. -/
theorem le_bell_tail {q β γ X x : ℝ} {kind m : ℕ} (hX : 0 < X) (hx : X ≤ x)
    (decay : kind = 0 ∧ m ≤ 2 * (β ^ 2 - γ) * X ^ 2 ∨ 0 ≤ q) :
    (if kind = 0 ∧ β ^ 2 < γ then q else min q 0) * X ^ m * exp (-(β * X) ^ 2) * exp (γ * X ^ 2) ≤
      q * x ^ m * bell kind (β * x) * exp (γ * x ^ 2) := by
  have hx₀ := hX.trans_le hx
  --> hx₀ : 0 < x
  have merge (q y : ℝ) : q * y ^ m * exp (-(β * y) ^ 2) * exp (γ * y ^ 2) =
      q * (y ^ m * exp (-(β ^ 2 - γ) * y ^ 2)) := by
    rw [mul_assoc, ← exp_add]
    --> ⊢ q * y ^ m * rexp (-(β * y) ^ 2 + γ * y ^ 2) = q * (y ^ m * rexp (-(β ^ 2 - γ) * y ^ 2))
    ring_nf
  rcases le_or_gt 0 q with hq | hq
  --> hq : 0 ≤ q
  · split_ifs with slow
    --> slow : kind = 0 ∧ β ^ 2 < γ
    --> ⊢ q * X ^ m * rexp (-(β * X) ^ 2) * rexp (γ * X ^ 2) ≤ q * x ^ m * bell kind (β * x) * rexp (γ * x ^ 2)
    · rw [bell, ite_eq_left slow.1, merge, merge]
      --> ⊢ q * (X ^ m * rexp (-(β ^ 2 - γ) * X ^ 2)) ≤ q * (x ^ m * rexp (-(β ^ 2 - γ) * x ^ 2))
      gcongr
      --> ⊢ 0 ≤ -(β ^ 2 - γ)
      linarith [slow.2]
    --> slow : ¬(kind = 0 ∧ β ^ 2 < γ)
    --> ⊢ min q 0 * X ^ m * rexp (-(β * X) ^ 2) * rexp (γ * X ^ 2) ≤ q * x ^ m * bell kind (β * x) * rexp (γ * x ^ 2)
    · have := bell_nonneg kind (β * x)
      --> this : 0 ≤ bell kind (β * x)
      simp only [min_eq_right hq, zero_mul]
      --> ⊢ 0 ≤ q * x ^ m * bell kind (β * x) * rexp (γ * x ^ 2)
      positivity
  --> hq : q < 0
  · obtain ⟨gauss, hm⟩ := decay.resolve_right hq.not_ge
    --> gauss : kind = 0;  hm : ↑m ≤ 2 * (β ^ 2 - γ) * X ^ 2
    rw [min_eq_left hq.le, ite_self, bell, ite_eq_left gauss, merge, merge]
    --> ⊢ q * (X ^ m * rexp (-(β ^ 2 - γ) * X ^ 2)) ≤ q * (x ^ m * rexp (-(β ^ 2 - γ) * x ^ 2))
    exact mul_le_mul_of_nonpos_left (pow_mul_gaussian_le hX hx hm) hq.le

/-! ## The test -/

/-- A sum of `terms` bells, each multiplied by a sum of `length` monomials. A Gaussian of rate zero
gives a plain polynomial. -/
structure BellSum where
  (terms length : ℕ)
  kind : ℕ → ℕ
  rate : ℕ → ℝ
  power : ℕ → ℕ → ℕ
  coeff : ℕ → ℕ → ℝ

namespace BellSum

variable (B : BellSum) {D : ℕ}

/-- The value of the sum. -/
noncomputable def eval (x : ℝ) : ℝ :=
  ∑ j ∈ range B.terms,
    (∑ m ∈ range B.length, B.coeff j m * x ^ B.power j m) * bell (B.kind j) (B.rate j * x)

/-- The rates are nonnegative, and the powers are below `D`. -/
def Fits (D : ℕ) : Prop := ∀ j < B.terms, 0 ≤ B.rate j ∧ ∀ m < B.length, B.power j m < D

/-- The coefficients of polynomial `j` at `c + h * u`, in powers of `u`. -/
noncomputable def shifted (c h : ℝ) (j l : ℕ) : ℝ :=
  h ^ l * ∑ m ∈ range B.length, B.coeff j m * (B.power j m).choose l * c ^ (B.power j m - l)

/-- The coefficients of the enclosure on `[c, c + h]`, with `n + 2` terms of each bell's series. -/
noncomputable def taylor (D n : ℕ) (c h : ℝ) (k : ℕ) : ℝ :=
  ∑ j ∈ range B.terms, ∑ l ∈ range D, if l ≤ k ∧ k < l + (n + 2) then
    B.shifted c h j l * bellSeries (B.kind j) (B.rate j * c) (B.rate j * h) (k - l) else 0

/-- The error of that enclosure. -/
noncomputable def error (D n : ℕ) (c h : ℝ) : ℝ :=
  ∑ j ∈ range B.terms, (∑ l ∈ range D, |B.shifted c h j l|) *
    bellRemainder (B.kind j) (B.rate j * c) (B.rate j * h) n

/-- The enclosure of a sum of bells on `[c, c + h]`. -/
theorem encloses (fits : B.Fits D) (n : ℕ) (hc : 0 ≤ c) (hh : 0 ≤ h) :
    Encloses (fun u => B.eval (c + h * u)) (D + (n + 2)) (B.taylor D n c h) (B.error D n c h) := by
  refine .sum fun j hj => ?_
  --> j : ℕ;  hj : j ∈ range B.terms
  --> ⊢ Encloses (fun u => (∑ m ∈ range B.length, B.coeff j m * (c + h * u) ^ B.power j m) * bell (B.kind j) (B.rate j * (c + h * u))) (D + (n + 2)) (fun k => ∑ l ∈ range D, if l ≤ k ∧ k < l + (n + 2) then B.shifted c h j l * bellSeries (B.kind j) (B.rate j * c) (B.rate j * h) (k - l) else 0) ((∑ l ∈ range D, |B.shifted c h j l|) * bellRemainder (B.kind j) (B.rate j * c) (B.rate j * h) n)
  obtain ⟨rate, power⟩ := fits j (mem_range.1 hj)
  --> rate : 0 ≤ B.rate j;  power : ∀ m < B.length, B.power j m < D
  have shift (u) : ∑ m ∈ range B.length, B.coeff j m * (c + h * u) ^ B.power j m =
      ∑ l ∈ range D, B.shifted c h j l * u ^ l := by
    simp only [shifted, mul_sum, sum_mul]
    --> ⊢ … = ∑ x ∈ range D, ∑ i ∈ range B.length, h ^ x * (B.coeff j i * ↑((B.power j i).choose x) * c ^ (B.power j i - x)) * u ^ x
    rw [sum_comm]
    --> ⊢ … = ∑ y ∈ range B.length, ∑ x ∈ range D, h ^ x * (B.coeff j y * ↑((B.power j y).choose x) * c ^ (B.power j y - x)) * u ^ x
    refine sum_congr rfl fun m hm => ?_
    --> m : ℕ;  hm : m ∈ range B.length
    --> ⊢ … = ∑ x ∈ range D, h ^ x * (B.coeff j m * ↑((B.power j m).choose x) * c ^ (B.power j m - x)) * u ^ x
    rw [add_comm, add_pow_eq_sum_range _ _ (power m (mem_range.1 hm)), mul_sum]
    --> ⊢ ∑ i ∈ range D, B.coeff j m * ((h * u) ^ i * c ^ (B.power j m - i) * ↑((B.power j m).choose i)) = …
    exact sum_congr rfl fun l _ => by ring
  simp only [shift, mul_add (B.rate j), ← mul_assoc (B.rate j)]
  --> ⊢ Encloses (fun u => (∑ l ∈ range D, B.shifted c h j l * u ^ l) * bell (B.kind j) (B.rate j * c + B.rate j * h * u)) (D + (n + 2)) … …
  exact (encloses_bellSeries _ (mul_nonneg rate hc) (mul_nonneg rate hh) n).polynomial_mul D _

/-- A sum of bells is nonnegative beyond `X`, if its negative terms decay faster than
`exp (-γ * x ^ 2)`, and at `X` they are outweighed by those that decay more slowly. -/
theorem nonneg_tail {γ X x : ℝ} (hX : 0 < X) (hx : X ≤ x)
    (decay : ∀ j < B.terms, ∀ m < B.length,
      B.kind j = 0 ∧ B.power j m ≤ 2 * (B.rate j ^ 2 - γ) * X ^ 2 ∨ 0 ≤ B.coeff j m)
    (start : 0 ≤ ∑ j ∈ range B.terms, ∑ m ∈ range B.length,
      (if B.kind j = 0 ∧ B.rate j ^ 2 < γ then B.coeff j m else min (B.coeff j m) 0) *
        X ^ B.power j m * exp (-(B.rate j * X) ^ 2)) : 0 ≤ B.eval x := by
  refine nonneg_of_mul_nonneg_left ((mul_nonneg start (exp_nonneg (γ * X ^ 2))).trans ?_)
    (exp_pos (γ * x ^ 2))
  --> ⊢ (∑ j ∈ range B.terms, ∑ m ∈ range B.length, (if B.kind j = 0 ∧ B.rate j ^ 2 < γ then B.coeff j m else min (B.coeff j m) 0) * X ^ B.power j m * rexp (-(B.rate j * X) ^ 2)) * rexp (γ * X ^ 2) ≤ B.eval x * rexp (γ * x ^ 2)
  simp only [eval, sum_mul]
  --> ⊢ ∑ x ∈ range B.terms, ∑ i ∈ range B.length, (if B.kind x = 0 ∧ B.rate x ^ 2 < γ then B.coeff x i else min (B.coeff x i) 0) * X ^ B.power x i * rexp (-(B.rate x * X) ^ 2) * rexp (γ * X ^ 2) ≤ ∑ x_1 ∈ range B.terms, ∑ i ∈ range B.length, B.coeff x_1 i * x ^ B.power x_1 i * bell (B.kind x_1) (B.rate x_1 * x) * rexp (γ * x ^ 2)
  exact sum_le_sum fun j hj => sum_le_sum fun m hm =>
    le_bell_tail hX hx (decay j (mem_range.1 hj) m (mem_range.1 hm))

end BellSum

end Jellium

end Radial.Bell

section Radial.Transform

/-! # Explicit spectra of radial functions

The spectrum of an even polynomial times a Gaussian has the same form. Differentiating the transform
of a Gaussian with respect to its width gives the recursion of the Laguerre polynomials. In two and
three dimensions, the spectrum of the long-range Ewald kernel is a `bell` over a power of `k`. -/

open MeasureTheory Real Finset
open scoped RealInnerProductSpace Nat

namespace Jellium

variable {d : ℕ} {α β b : ℝ}

/-! ## Polynomials times Gaussians -/

/-- The coefficients of `m !` times the Laguerre polynomial of degree `m` and order `d / 2 - 1`. -/
noncomputable def laguerreCoeff (d : ℕ) : ℕ → ℕ → ℝ
  | 0, l => if l = 0 then 1 else 0
  | m + 1, l =>
    (d / 2 + (m + l : ℕ)) * laguerreCoeff d m l - if l = 0 then 0 else laguerreCoeff d m (l - 1)

theorem laguerreCoeff_eq_zero {m l : ℕ} (h : m < l) : laguerreCoeff d m l = 0 := by
  induction m generalizing l with
  --> h : 0 < l  ⊢ laguerreCoeff d 0 l = 0
  | zero => simp [laguerreCoeff, h.ne']
  --> ih : ∀ {l : ℕ}, m < l → laguerreCoeff d m l = 0;  h : m + 1 < l  ⊢ laguerreCoeff d (m + 1) l = 0
  | succ m ih => simp [laguerreCoeff, ih (l := l) (by omega), ih (l := l - 1) (by omega)]

theorem integrable_pow_mul_gaussian_point (hb : 0 < b) (m : ℕ) :
    Integrable fun k : Point d => (‖k‖ ^ 2) ^ m * exp (-b * ‖k‖ ^ 2) := by
  refine ((integrable_gaussian_point (half_pos hb)).const_mul (m ! / (b / 2) ^ m)).mono'
    (by fun_prop) (.of_forall fun k => ?_)
  --> k : Point d  ⊢ ‖(‖k‖ ^ 2) ^ m * rexp (-b * ‖k‖ ^ 2)‖ ≤ ↑m ! / (b / 2) ^ m * rexp (-(b / 2) * ‖k‖ ^ 2)
  rw [norm_of_nonneg (by positivity),
    show -(b / 2) * ‖k‖ ^ 2 = b / 2 * ‖k‖ ^ 2 + -b * ‖k‖ ^ 2 by ring, exp_add]
  --> ⊢ (‖k‖ ^ 2) ^ m * rexp (-b * ‖k‖ ^ 2) ≤ ↑m ! / (b / 2) ^ m * (rexp (b / 2 * ‖k‖ ^ 2) * rexp (-b * ‖k‖ ^ 2))
  grw [← pow_div_factorial_le_exp (b / 2 * ‖k‖ ^ 2) (by positivity) m, mul_pow]
  --> ⊢ (‖k‖ ^ 2) ^ m * rexp (-b * ‖k‖ ^ 2) ≤ ↑m ! / (b / 2) ^ m * ((b / 2) ^ m * (‖k‖ ^ 2) ^ m / ↑m ! * rexp (-b * ‖k‖ ^ 2))
  exact le_of_eq (by field_simp)

/-- The function whose spectrum is `k ^ (2 * m) * exp (-b * k ^ 2)`. -/
noncomputable def gaussianWave (m : ℕ) (r : Point d) (b : ℝ) : ℝ :=
  ∫ k : Point d, (‖k‖ ^ 2) ^ m * exp (-b * ‖k‖ ^ 2) * cos ⟪k, r⟫

theorem hasDerivAt_gaussianWave (m : ℕ) (r : Point d) (hb : 0 < b) :
    HasDerivAt (gaussianWave m r) (-gaussianWave (m + 1) r b) b := by
  rw [gaussianWave, ← integral_neg]
  --> ⊢ HasDerivAt (gaussianWave m r) (∫ (a : Point d), -((‖a‖ ^ 2) ^ (m + 1) * rexp (-b * ‖a‖ ^ 2) * cos ⟪a, r⟫)) b
  refine (hasDerivAt_integral_of_dominated_loc_of_deriv_le
    (F := fun b k => (‖k‖ ^ 2) ^ m * exp (-b * ‖k‖ ^ 2) * cos ⟪k, r⟫)
    (F' := fun b k => -((‖k‖ ^ 2) ^ (m + 1) * exp (-b * ‖k‖ ^ 2) * cos ⟪k, r⟫))
    (Ici_mem_nhds (half_lt_self hb)) (.of_forall fun _ => by fun_prop)
    (integrable_mul_cos_comp (integrable_pow_mul_gaussian_point hb m) (by fun_prop)) (by fun_prop)
    (.of_forall fun k a (ha : b / 2 ≤ a) => ?_)
    (integrable_pow_mul_gaussian_point (half_pos hb) (m + 1)) (.of_forall fun k a _ => ?_)).2
  --> k : Point d;  a : ℝ;  ha : b / 2 ≤ a
  --> ⊢ ‖-((‖k‖ ^ 2) ^ (m + 1) * rexp (-a * ‖k‖ ^ 2) * cos ⟪k, r⟫)‖ ≤ (‖k‖ ^ 2) ^ (m + 1) * rexp (-(b / 2) * ‖k‖ ^ 2)
  · grw [norm_neg, norm_eq_abs, abs_mul, abs_cos_le_one, mul_one, abs_of_nonneg (by positivity), ha]
  --> k : Point d;  a : ℝ;  x✝ : a ∈ Set.Ici (b / 2)
  --> ⊢ HasDerivAt (fun x => (‖k‖ ^ 2) ^ m * rexp (-x * ‖k‖ ^ 2) * cos ⟪k, r⟫) (-((‖k‖ ^ 2) ^ (m + 1) * rexp (-a * ‖k‖ ^ 2) * cos ⟪k, r⟫)) a
  · exact ((((hasDerivAt_neg' a).mul_const _).exp.const_mul _).mul_const _).congr_deriv (by ring)

/-- The transform of a power times a Gaussian is a Laguerre polynomial times a Gaussian. -/
theorem gaussianWave_eq {m D : ℕ} (hm : m < D) (r : Point d) (hb : 0 < b) :
    gaussianWave m r b = ∑ l ∈ range D, laguerreCoeff d m l * (√π ^ d * (‖r‖ ^ 2 / 4) ^ l *
      (b⁻¹ ^ (d / 2 + (m + l : ℕ) : ℝ) * exp (-(‖r‖ ^ 2 / 4) * b⁻¹))) := by
  induction m generalizing b with
  | zero =>
    --> hm : 0 < D
    --> ⊢ gaussianWave 0 r b = ∑ l ∈ range D, laguerreCoeff d 0 l * (√π ^ d * (‖r‖ ^ 2 / 4) ^ l * (b⁻¹ ^ (↑d / 2 + ↑(0 + l)) * rexp (-(‖r‖ ^ 2 / 4) * b⁻¹)))
    simp only [gaussianWave, pow_zero, one_mul, ← (hasSpectrum_gaussian hb).eq]
    --> ⊢ √(π / b) ^ d * rexp (-‖r‖ ^ 2 / (4 * b)) = …
    simp [laguerreCoeff, hm, rpow_div_two_eq_sqrt _ (inv_nonneg.2 hb.le), sqrt_div pi_pos.le]
    --> ⊢ (√π / √b) ^ d * rexp (-‖r‖ ^ 2 / (4 * b)) = √π ^ d * ((√b ^ d)⁻¹ * rexp (-(‖r‖ ^ 2 / 4 * b⁻¹)))
    ring_nf
  | succ m ih =>
    --> ih : ∀ {b : ℝ}, m < D → 0 < b → gaussianWave m r b = ∑ l ∈ range D, laguerreCoeff d m l * (√π ^ d * (‖r‖ ^ 2 / 4) ^ l * (b⁻¹ ^ (↑d / 2 + ↑(m + l)) * rexp (-(‖r‖ ^ 2 / 4) * b⁻¹)))
    --> hm : m + 1 < D
    --> ⊢ gaussianWave (m + 1) r b = ∑ l ∈ range D, laguerreCoeff d (m + 1) l * (√π ^ d * (‖r‖ ^ 2 / 4) ^ l * (b⁻¹ ^ (↑d / 2 + ↑(m + 1 + l)) * rexp (-(‖r‖ ^ 2 / 4) * b⁻¹)))
    let B (m l : ℕ) (b : ℝ) := √π ^ d * (‖r‖ ^ 2 / 4) ^ l *
      (b⁻¹ ^ (d / 2 + (m + l : ℕ) : ℝ) * exp (-(‖r‖ ^ 2 / 4) * b⁻¹))
    have hb' := inv_ne_zero hb.ne'
    --> hb' : b⁻¹ ≠ 0
    have deriv (l) : HasDerivAt (B m l)
        (B (m + 1) (l + 1) b - (d / 2 + (m + l : ℕ)) * B (m + 1) l b) b := by
      refine ((((hasDerivAt_inv hb.ne').rpow_const (.inl hb')).mul
        ((hasDerivAt_inv hb.ne').const_mul _).exp).const_mul _).congr_deriv ?_
      --> ⊢ √π ^ d * (‖r‖ ^ 2 / 4) ^ l * (-(b ^ 2)⁻¹ * (↑d / 2 + ↑(m + l)) * b⁻¹ ^ (↑d / 2 + ↑(m + l) - 1) * rexp (-(‖r‖ ^ 2 / 4) * b⁻¹) + b⁻¹ ^ (↑d / 2 + ↑(m + l)) * (rexp (-(‖r‖ ^ 2 / 4) * b⁻¹) * (-(‖r‖ ^ 2 / 4) * -(b ^ 2)⁻¹))) = B (m + 1) (l + 1) b - (↑d / 2 + ↑(m + l)) * B (m + 1) l b
      simp only [B, rpow_sub_one hb', rpow_add_natCast hb', pow_add]
      field_simp
      --> ⊢ (‖r‖ ^ 2 / 4) ^ l * (-(4 * b * (↑d + 2 * ↑(m + l))) + ‖r‖ ^ 2 * 2) = (‖r‖ ^ 2 / 4) ^ l * (‖r‖ ^ 2 * 2 - 4 * b * (↑d + 2 * ↑(m + l)))
      ring
    have := (hasDerivAt_gaussianWave m r hb).unique <| .congr_of_eventuallyEq
      (.fun_sum (u := range D) fun l _ => (deriv l).const_mul (laguerreCoeff d m l))
      ((lt_mem_nhds hb).mono fun a ha => ih (by omega) ha)
    --> this : -gaussianWave (m + 1) r b = ∑ i ∈ range D, laguerreCoeff d m i * (B (m + 1) (i + 1) b - (↑d / 2 + ↑(m + i)) * B (m + 1) i b)
    obtain ⟨D, rfl⟩ := Nat.exists_eq_add_one.2 (m.succ_pos.trans hm)
    --> ih : ∀ {b : ℝ}, m < D + 1 → 0 < b → gaussianWave m r b = ∑ l ∈ range (D + 1), …;  hm : m + 1 < D + 1
    --> this : -gaussianWave (m + 1) r b = ∑ i ∈ range (D + 1), …
    --> ⊢ gaussianWave (m + 1) r b = ∑ l ∈ range (D + 1), …
    change _ = ∑ l ∈ _, _ * B (m + 1) l b
    --> ⊢ gaussianWave (m + 1) r b = ∑ l ∈ range (D + 1), laguerreCoeff d (m + 1) l * B (m + 1) l b
    simp only [neg_eq_iff_eq_neg.1 this, laguerreCoeff, mul_sub, sub_mul, sum_sub_distrib, neg_sub]
    --> ⊢ ∑ x ∈ range (D + 1), laguerreCoeff d m x * ((↑d / 2 + ↑(m + x)) * B (m + 1) x b) - ∑ x ∈ range (D + 1), laguerreCoeff d m x * B (m + 1) (x + 1) b = ∑ x ∈ range (D + 1), (↑d / 2 + ↑(m + x)) * laguerreCoeff d m x * B (m + 1) x b - ∑ x ∈ range (D + 1), (if x = 0 then 0 else laguerreCoeff d m (x - 1)) * B (m + 1) x b
    congr 1
    --> ⊢ ∑ x ∈ range (D + 1), laguerreCoeff d m x * ((↑d / 2 + ↑(m + x)) * B (m + 1) x b) = ∑ x ∈ range (D + 1), (↑d / 2 + ↑(m + x)) * laguerreCoeff d m x * B (m + 1) x b
    · exact sum_congr rfl fun l _ => by ring
    --> ⊢ ∑ x ∈ range (D + 1), laguerreCoeff d m x * B (m + 1) (x + 1) b = ∑ x ∈ range (D + 1), (if x = 0 then 0 else laguerreCoeff d m (x - 1)) * B (m + 1) x b
    · rw [sum_range_succ, sum_range_succ', laguerreCoeff_eq_zero (by omega)]
      --> ⊢ ∑ x ∈ range D, … + 0 * B (m + 1) (D + 1) b = ∑ k ∈ range D, (if k + 1 = 0 then 0 else laguerreCoeff d m (k + 1 - 1)) * B (m + 1) (k + 1) b + (if 0 = 0 then 0 else laguerreCoeff d m (0 - 1)) * B (m + 1) 0 b
      simp

/-- An even polynomial with the `D` coefficients `p`, times a Gaussian. -/
noncomputable def polyGaussian (D : ℕ) (p : ℕ → ℝ) (s : ℝ) : ℝ :=
  (∑ m ∈ range D, p m * s ^ (2 * m)) * exp (-s ^ 2)

theorem polyGaussian_zero {D : ℕ} (hD : 0 < D) (p : ℕ → ℝ) : polyGaussian D p 0 = p 0 := by
  simp [polyGaussian, zero_pow_eq, hD]

/-- The coefficients of the function whose spectrum is `polyGaussian D p (β * k)`. -/
noncomputable def dualCoeff (d D : ℕ) (p : ℕ → ℝ) (β : ℝ) (l : ℕ) : ℝ :=
  (√π / β) ^ d * ∑ m ∈ range D, p m * laguerreCoeff d m l

/-- The Fourier transform of a polynomial times a Gaussian. -/
theorem hasSpectrum_polyGaussian (D : ℕ) (p : ℕ → ℝ) (hβ : 0 < β) :
    HasSpectrum (fun r : Point d => polyGaussian D (dualCoeff d D p β) (1 / (2 * β) * ‖r‖))
      fun k => polyGaussian D p (β * ‖k‖) := by
  have hb := pow_pos hβ 2
  --> hb : 0 < β ^ 2
  convert HasSpectrum.sum (s := range D) fun m hm =>
    (HasSpectrum.mk (integrable_pow_mul_gaussian_point (d := d) hb m) fun r =>
      (gaussianWave_eq (mem_range.1 hm) r hb).symm).const_mul (p m * (β ^ 2) ^ m) using 2 with r k
  --> r : Point d
  --> ⊢ … = ∑ i ∈ range D, p i * (β ^ 2) ^ i * ∑ l ∈ range D, laguerreCoeff d i l * (√π ^ d * (‖r‖ ^ 2 / 4) ^ l * ((β ^ 2)⁻¹ ^ (↑d / 2 + ↑(i + l)) * rexp (-(‖r‖ ^ 2 / 4) * (β ^ 2)⁻¹)))
  · simp only [polyGaussian, dualCoeff, mul_sum, sum_mul, pow_mul]
    --> ⊢ ∑ x ∈ range D, ∑ i ∈ range D, (√π / β) ^ d * (p i * laguerreCoeff d i x) * ((1 / (2 * β) * ‖r‖) ^ 2) ^ x * rexp (-(1 / (2 * β) * ‖r‖) ^ 2) = ∑ x ∈ range D, ∑ i ∈ range D, p x * (β ^ 2) ^ x * (laguerreCoeff d x i * (√π ^ d * (‖r‖ ^ 2 / 4) ^ i * ((β ^ 2)⁻¹ ^ (↑d / 2 + ↑(x + i)) * rexp (-(‖r‖ ^ 2 / 4) * (β ^ 2)⁻¹))))
    rw [sum_comm, show (1 / (2 * β) * ‖r‖) ^ 2 = ‖r‖ ^ 2 / 4 * (β ^ 2)⁻¹ by ring]
    --> ⊢ ∑ y ∈ range D, ∑ x ∈ range D, (√π / β) ^ d * (p y * laguerreCoeff d y x) * (‖r‖ ^ 2 / 4 * (β ^ 2)⁻¹) ^ x * rexp (-(‖r‖ ^ 2 / 4 * (β ^ 2)⁻¹)) = …
    refine sum_congr rfl fun m _ => sum_congr rfl fun l _ => ?_
    --> m : ℕ;  x✝¹ : m ∈ range D;  l : ℕ;  x✝ : l ∈ range D
    --> ⊢ (√π / β) ^ d * (p m * laguerreCoeff d m l) * (‖r‖ ^ 2 / 4 * (β ^ 2)⁻¹) ^ l * rexp (-(‖r‖ ^ 2 / 4 * (β ^ 2)⁻¹)) = p m * (β ^ 2) ^ m * (laguerreCoeff d m l * (√π ^ d * (‖r‖ ^ 2 / 4) ^ l * ((β ^ 2)⁻¹ ^ (↑d / 2 + ↑(m + l)) * rexp (-(‖r‖ ^ 2 / 4) * (β ^ 2)⁻¹))))
    rw [rpow_add_natCast (by positivity), rpow_div_two_eq_sqrt _ (by positivity)]
    --> ⊢ … = p m * (β ^ 2) ^ m * (laguerreCoeff d m l * (√π ^ d * (‖r‖ ^ 2 / 4) ^ l * (√(β ^ 2)⁻¹ ^ ↑d * (β ^ 2)⁻¹ ^ (m + l) * rexp (-(‖r‖ ^ 2 / 4) * (β ^ 2)⁻¹))))
    simp only [sqrt_inv, sqrt_sq hβ.le, rpow_natCast, pow_add, mul_pow, div_pow, inv_pow]
    --> ⊢ √π ^ d / β ^ d * (p m * laguerreCoeff d m l) * ((‖r‖ ^ 2) ^ l / 4 ^ l * ((β ^ 2) ^ l)⁻¹) * rexp (-(‖r‖ ^ 2 / 4 * (β ^ 2)⁻¹)) = p m * (β ^ 2) ^ m * (laguerreCoeff d m l * (√π ^ d * ((‖r‖ ^ 2) ^ l / 4 ^ l) * ((β ^ d)⁻¹ * (((β ^ 2) ^ m)⁻¹ * ((β ^ 2) ^ l)⁻¹) * rexp (-(‖r‖ ^ 2 / 4) * (β ^ 2)⁻¹))))
    field_simp
  --> k : Point d
  --> ⊢ polyGaussian D p (β * ‖k‖) = ∑ i ∈ range D, p i * (β ^ 2) ^ i * ((‖k‖ ^ 2) ^ i * rexp (-β ^ 2 * ‖k‖ ^ 2))
  · rw [polyGaussian, sum_mul]
    --> ⊢ ∑ i ∈ range D, p i * (β * ‖k‖) ^ (2 * i) * rexp (-(β * ‖k‖) ^ 2) = …
    exact sum_congr rfl fun m _ => by ring_nf

theorem integral_polyGaussian {D : ℕ} (hD : 0 < D) (p : ℕ → ℝ) (hβ : 0 < β) :
    ∫ r : Point d, polyGaussian D p (β * ‖r‖) = dualCoeff d D p β 0 := by
  simpa [polyGaussian_zero hD] using ((hasSpectrum_polyGaussian (d := d) D p hβ).eq 0).symm

/-! ## The Ewald kernel -/

theorem integral_gaussianSpectrum (m : ℕ) (hα : 0 < α) {k : ℝ} (hk : 0 < k) :
    ∫ t in Set.Ioc 0 α, gaussianSpectrum (m + 2) t k =
      k / 2 / (√π * k) ^ (m + 2) * ∫ s in Set.Ioi (k / 2 / α), s ^ m * exp (-s ^ 2) := by
  have hk₂ := half_pos hk
  --> hk₂ : 0 < k / 2
  have pos {s} (hs : s ∈ Set.Ici (k / 2 / α)) : 0 < s := (div_pos hk₂ hα).trans_le hs
  have inv : Function.Involutive (k / 2 / ·) := fun _ => div_div_cancel₀ hk₂.ne'
  have image : (k / 2 / ·) '' Set.Ici (k / 2 / α) = Set.Ioc 0 α := by
    rw [inv.image_eq_preimage_symm]
    --> ⊢ (fun x => k / 2 / x) ⁻¹' Set.Ici (k / 2 / α) = Set.Ioc 0 α
    refine Set.ext fun t => ⟨fun h => ?_, fun h => div_le_div_of_nonneg_left hk₂.le h.1 h.2⟩
    --> t : ℝ;  h : t ∈ (fun x => k / 2 / x) ⁻¹' Set.Ici (k / 2 / α)  ⊢ t ∈ Set.Ioc 0 α
    have ht := (div_pos_iff_of_pos_left hk₂).1 (pos h)
    --> ht : 0 < t
    exact ⟨ht, (div_le_div_iff_of_pos_left hk₂ hα ht).1 h⟩
  rw [← image, integral_image_eq_integral_abs_deriv_smul (f := (k / 2 / ·)) measurableSet_Ici
    (fun s hs => ((hasDerivAt_inv (pos hs).ne').const_mul (k / 2)).hasDerivWithinAt)
    inv.injective.injOn, ← integral_Ici_eq_integral_Ioi, ← integral_const_mul]
  --> ⊢ ∫ (x : ℝ) in Set.Ici (k / 2 / α), |k / 2 * -(x ^ 2)⁻¹| • gaussianSpectrum (m + 2) (k / 2 / x) k = ∫ (a : ℝ) in Set.Ici (k / 2 / α), k / 2 / (√π * k) ^ (m + 2) * (a ^ m * rexp (-a ^ 2))
  refine setIntegral_congr_fun measurableSet_Ici fun s hs => ?_
  --> s : ℝ;  hs : s ∈ Set.Ici (k / 2 / α)
  --> ⊢ |k / 2 * -(s ^ 2)⁻¹| • gaussianSpectrum (m + 2) (k / 2 / s) k = k / 2 / (√π * k) ^ (m + 2) * (s ^ m * rexp (-s ^ 2))
  have := pos hs
  --> this : 0 < s
  rw [mul_neg, abs_neg, abs_of_pos (by positivity), gaussianSpectrum, smul_eq_mul,
    show (2 * √π * (k / 2 / s))⁻¹ = s / (√π * k) by field_simp, div_pow s, pow_add s]
  --> ⊢ k / 2 * (s ^ 2)⁻¹ * (s ^ m * s ^ 2 / (√π * k) ^ (m + 2) * rexp (-(k / (2 * (k / 2 / s))) ^ 2)) = …
  field_simp

theorem integral_Ioi_mul_gaussian {a : ℝ} (ha : 0 ≤ a) :
    ∫ s in Set.Ioi a, s * exp (-s ^ 2) = exp (-a ^ 2) / 2 := by
  rw [integral_Ioi_of_hasDerivAt_of_nonneg' (g := fun s => exp (-s ^ 2) / -2)
    (fun s _ => ((hasDerivAt_pow 2 s).fun_neg.exp.div_const _).congr_deriv (by simp; /-> s : ℝ;  x✝ : s ∈ Set.Ici a  ⊢ rexp (-s ^ 2) * (2 * s) / 2 = s * rexp (-s ^ 2) -/ ring))
    (fun s hs => mul_nonneg (ha.trans hs.le) (exp_nonneg _))
    ((tendsto_exp_neg_atTop_nhds_zero.comp (Filter.tendsto_pow_atTop two_ne_zero)).div_const _)]
  --> ⊢ 0 / -2 - rexp (-a ^ 2) / -2 = rexp (-a ^ 2) / 2
  ring

/-- The spectrum of `erf (α r) / r` is `erfc (k / 2α) / 2πk` in the plane, and
`exp (-(k / 2α) ^ 2) / 2π²k²` in space. -/
theorem hasSpectrum_ewaldLong (hd : d = 2 ∨ d = 3) (hα : 0 < α) : HasSpectrum (ewaldLong α)
    fun k : Point d => bell (3 - d) (1 / (2 * α) * ‖k‖) / (2 * (π * ‖k‖) ^ (d - 1)) := by
  have : NeZero d := ⟨by omega⟩
  refine (hasSpectrum_coulombBand le_rfl α).congr_ae ((Measure.ae_ne _ 0).mono fun k hk => ?_)
  --> k : Point d;  hk : k ≠ 0  ⊢ 2 / √π * ∫ (t : ℝ) in Set.Ioc 0 α, gaussianSpectrum d t ‖k‖ = …
  have hk := norm_pos_iff.2 hk
  --> hk : 0 < ‖k‖
  have hπ := sq_sqrt pi_pos.le
  --> hπ : √π ^ 2 = π
  rw [show 1 / (2 * α) * ‖k‖ = ‖k‖ / 2 / α by ring]
  --> ⊢ … = bell (3 - d) (‖k‖ / 2 / α) / (2 * (π * ‖k‖) ^ (d - 1))
  rcases hd with rfl | rfl
  --> this : NeZero 2;  k : Point 2
  --> ⊢ 2 / √π * ∫ (t : ℝ) in Set.Ioc 0 α, gaussianSpectrum 2 t ‖k‖ = bell (3 - 2) (‖k‖ / 2 / α) / (2 * (π * ‖k‖) ^ (2 - 1))
  · simp [integral_gaussianSpectrum 0 hα hk, bell, one_sub_erf_eq_integral, mul_pow, hπ, field]
  --> this : NeZero 3;  k : Point 3
  --> ⊢ 2 / √π * ∫ (t : ℝ) in Set.Ioc 0 α, gaussianSpectrum 3 t ‖k‖ = bell (3 - 3) (‖k‖ / 2 / α) / (2 * (π * ‖k‖) ^ (3 - 1))
  · simp only [integral_gaussianSpectrum 1 hα hk, pow_one]
    --> ⊢ 2 / √π * (‖k‖ / 2 / (√π * ‖k‖) ^ (1 + 2) * ∫ (s : ℝ) in Set.Ioi (‖k‖ / 2 / α), s * rexp (-s ^ 2)) = …
    rw [integral_Ioi_mul_gaussian (by positivity)]
    --> ⊢ 2 / √π * (‖k‖ / 2 / (√π * ‖k‖) ^ (1 + 2) * (rexp (-(‖k‖ / 2 / α) ^ 2) / 2)) = …
    simp [bell, field]
    --> ⊢ π ^ 2 = √π ^ 4
    grind

end Jellium

end Radial.Transform

section Radial.Split

/-! # An explicit family of splits of the Coulomb kernel

We correct Ewald's split by moving a sum of polynomials times Gaussians from its short-range part
to its long-range part. Everything that the reduction needs is then known in closed form. -/

open MeasureTheory Real Finset

namespace Jellium

/-- Ewald's parameter, and a correction whose spectrum is a sum of `terms` Gaussians, each times an
even polynomial with `length` coefficients. -/
structure GaussianSplit where
  alpha : ℝ
  (terms length : ℕ)
  width : ℕ → ℝ
  coeff : ℕ → ℕ → ℝ
  alpha_pos : 0 < alpha
  length_pos : 0 < length
  width_pos : ∀ j < terms, 0 < width j

namespace GaussianSplit

variable (G : GaussianSplit) {d : ℕ}

/-- The inverse width of term `j` in real space. -/
noncomputable def rate (j : ℕ) : ℝ := 1 / (2 * G.width j)

/-- The coefficients of term `j` in real space. -/
noncomputable def dual (d j : ℕ) : ℕ → ℝ := dualCoeff d G.length (G.coeff j) (G.width j)

/-- The correction to Ewald's split, at the distance `r`. -/
noncomputable def correction (d : ℕ) (r : ℝ) : ℝ :=
  ∑ j ∈ range G.terms, polyGaussian G.length (G.dual d j) (G.rate j * r)

/-- The long-range part of `1 / r`. -/
noncomputable def long (d : ℕ) (r : Point d) : ℝ := ewaldLong G.alpha r + G.correction d ‖r‖

/-- The short-range part of `1 / r`. -/
noncomputable def short (d : ℕ) (r : Point d) : ℝ := ewaldShort G.alpha r - G.correction d ‖r‖

/-- The spectrum of the long-range part, in two or three dimensions. -/
noncomputable def spectrum (d : ℕ) (k : ℝ) : ℝ :=
  bell (3 - d) (1 / (2 * G.alpha) * k) / (2 * (π * k) ^ (d - 1)) +
    ∑ j ∈ range G.terms, polyGaussian G.length (G.coeff j) (G.width j * k)

theorem rate_pos {j : ℕ} (hj : j ∈ range G.terms) : 0 < G.rate j :=
  one_div_pos.2 (mul_pos two_pos (G.width_pos j (mem_range.1 hj)))

theorem hasSpectrum_long (hd : d = 2 ∨ d = 3) : HasSpectrum (G.long d) (G.spectrum d ‖·‖) :=
  (hasSpectrum_ewaldLong hd G.alpha_pos).add <|
    .sum fun j hj => hasSpectrum_polyGaussian _ _ (G.width_pos j (mem_range.1 hj))

theorem integrable_correction : Integrable fun r : Point d => G.correction d ‖r‖ :=
  integrable_finsetSum _ fun _ hj => (hasSpectrum_polyGaussian _ _ (G.rate_pos hj)).integrable

theorem isCoulombSplit (hd : d = 2 ∨ d = 3) (pos : ∀ k > 0, 0 ≤ G.spectrum d k) :
    IsCoulombSplit (G.long d) (G.short d) where
  positiveType :=
    have : NeZero d := ⟨by omega⟩
    ⟨_, G.hasSpectrum_long hd, (Measure.ae_ne _ 0).mono fun _ hk => pos _ (norm_pos_iff.2 hk)⟩
  integrable := (integrable_ewaldShort (by omega) G.alpha_pos).sub G.integrable_correction
  eq_add r hr := by simp [long, short, coulombKernel_eq_ewald G.alpha_pos.le hr]

theorem long_zero : G.long d 0 = 2 / √π * G.alpha + ∑ j ∈ range G.terms, G.dual d j 0 := by
  simp [long, correction, coulombBand_Ioc_zero G.alpha_pos.le, polyGaussian_zero G.length_pos]

theorem integral_short (hd : 2 ≤ d) : ∫ r, G.short d r = 2 / (d - 1 : ℕ) * (√π / G.alpha) ^ (d - 1)
    - ∑ j ∈ range G.terms, dualCoeff d G.length (G.dual d j) (G.rate j) 0 := by
  refine (integral_sub (integrable_ewaldShort hd G.alpha_pos) G.integrable_correction).trans ?_
  --> ⊢ (∫ (a : Point d), ewaldShort G.alpha a) - ∫ (a : Point d), G.correction d ‖a‖ = …
  unfold correction
  --> ⊢ … - ∫ (a : Point d), ∑ j ∈ range G.terms, polyGaussian G.length (G.dual d j) (G.rate j * ‖a‖) = …
  rw [integral_ewaldShort hd G.alpha_pos,
    integral_finsetSum _ fun _ hj => (hasSpectrum_polyGaussian _ _ (G.rate_pos hj)).integrable,
    sum_congr rfl fun _ hj => integral_polyGaussian G.length_pos _ (G.rate_pos hj)]

/-! ## Both sides as sums of bells -/

/-- `r` times the short-range part. -/
noncomputable def shortBells (d : ℕ) : BellSum where
  terms := G.terms + 1
  length := G.length
  kind j := if j = 0 then 1 else 0
  rate j := if j = 0 then G.alpha else G.rate (j - 1)
  power j m := if j = 0 then 0 else 2 * m + 1
  coeff j m := if j = 0 then if m = 0 then 1 else 0 else
    G.rate (j - 1) ^ (2 * m) * -G.dual d (j - 1) m

/-- `2 * (π * k) ^ (d - 1)` times the spectrum of the long-range part. -/
noncomputable def spectrumBells (d : ℕ) : BellSum where
  terms := G.terms + 1
  length := G.length
  kind j := if j = 0 then 3 - d else 0
  rate j := if j = 0 then 1 / (2 * G.alpha) else G.width (j - 1)
  power j m := if j = 0 then 0 else 2 * m + (d - 1)
  coeff j m := if j = 0 then if m = 0 then 1 else 0 else
    G.width (j - 1) ^ (2 * m) * (2 * π ^ (d - 1) * G.coeff (j - 1) m)

theorem short_eq {r : Point d} (hr : r ≠ 0) : G.short d r = (G.shortBells d).eval ‖r‖ / ‖r‖ := by
  rw [short, ewaldShort_eq_erf G.alpha_pos.le hr, BellSum.eval, shortBells, sum_range_succ',
    add_div, sub_eq_neg_add]
  congr 1
  · simp only [correction, polyGaussian, sum_mul, sum_div, ← sum_neg_distrib]
    --> ⊢ ∑ x ∈ range G.terms, ∑ x_1 ∈ range G.length, -(G.dual d x x_1 * (G.rate x * ‖r‖) ^ (2 * x_1) * rexp (-(G.rate x * ‖r‖) ^ 2)) = ∑ x ∈ range G.terms, ∑ i ∈ range G.length, ((if x + 1 = 0 then if i = 0 then 1 else 0 else G.rate (x + 1 - 1) ^ (2 * i) * -G.dual d (x + 1 - 1) i) * ‖r‖ ^ if x + 1 = 0 then 0 else 2 * i + 1) * bell (if x + 1 = 0 then 1 else 0) ((if x + 1 = 0 then G.alpha else G.rate (x + 1 - 1)) * ‖r‖) / ‖r‖
    refine sum_congr rfl fun j _ => sum_congr rfl fun m _ => ?_
    --> j : ℕ;  x✝¹ : j ∈ range G.terms;  m : ℕ;  x✝ : m ∈ range G.length
    --> ⊢ -(G.dual d j m * (G.rate j * ‖r‖) ^ (2 * m) * rexp (-(G.rate j * ‖r‖) ^ 2)) = ((if j + 1 = 0 then if m = 0 then 1 else 0 else G.rate (j + 1 - 1) ^ (2 * m) * -G.dual d (j + 1 - 1) m) * ‖r‖ ^ if j + 1 = 0 then 0 else 2 * m + 1) * bell (if j + 1 = 0 then 1 else 0) ((if j + 1 = 0 then G.alpha else G.rate (j + 1 - 1)) * ‖r‖) / ‖r‖
    simp [bell, mul_pow, pow_succ, field]
  · simp [bell, G.length_pos]

theorem spectrum_eq {k : ℝ} (hk : 0 < k) :
    G.spectrum d k = (G.spectrumBells d).eval k / (2 * (π * k) ^ (d - 1)) := by
  rw [spectrum, BellSum.eval, spectrumBells, sum_range_succ', add_div, add_comm]
  congr 1
  · simp only [polyGaussian, sum_mul, sum_div]
    refine sum_congr rfl fun j _ => sum_congr rfl fun m _ => ?_
    --> j : ℕ;  x✝¹ : j ∈ range G.terms;  m : ℕ;  x✝ : m ∈ range G.length
    --> ⊢ G.coeff j m * (G.width j * k) ^ (2 * m) * rexp (-(G.width j * k) ^ 2) = ((if j + 1 = 0 then if m = 0 then 1 else 0 else G.width (j + 1 - 1) ^ (2 * m) * (2 * π ^ (d - 1) * G.coeff (j + 1 - 1) m)) * k ^ if j + 1 = 0 then 0 else 2 * m + (d - 1)) * bell (if j + 1 = 0 then 3 - d else 0) ((if j + 1 = 0 then 1 / (2 * G.alpha) else G.width (j + 1 - 1)) * k) / (2 * (π * k) ^ (d - 1))
    simp [bell, mul_pow, pow_add, field]
  · simp [G.length_pos]

theorem isCoulombSplit_of_bells (hd : d = 2 ∨ d = 3)
    (pos : ∀ k ≥ 0, 0 ≤ (G.spectrumBells d).eval k) : IsCoulombSplit (G.long d) (G.short d) :=
  G.isCoulombSplit hd fun k hk => G.spectrum_eq hk ▸ div_nonneg (pos k hk.le) (by positivity)

end GaussianSplit

/-! ## A floor under the short-range part -/

/-- A sum of `n` Gaussians. -/
noncomputable def gaussianFloor (n : ℕ) (rate coeff : ℕ → ℝ) (r : ℝ) : ℝ :=
  ∑ m ∈ range n, coeff m * exp (-rate m * r ^ 2)

/-- `B`, less its variable times a sum of Gaussians. -/
noncomputable def BellSum.subFloor (B : BellSum) (n : ℕ) (rate coeff : ℕ → ℝ) : BellSum where
  terms := B.terms + n
  length := B.length
  kind j := if j < B.terms then B.kind j else 0
  rate j := if j < B.terms then B.rate j else √(rate (j - B.terms))
  power j m := if j < B.terms then B.power j m else 1
  coeff j m := if j < B.terms then B.coeff j m else if m = 0 then -coeff (j - B.terms) else 0

theorem BellSum.eval_subFloor {B : BellSum} (hB : 0 < B.length) {n : ℕ} {rate : ℕ → ℝ}
    (pos : ∀ m < n, 0 ≤ rate m) (coeff : ℕ → ℝ) (r : ℝ) :
    (B.subFloor n rate coeff).eval r = B.eval r - gaussianFloor n rate coeff r * r := by
  rw [eval, subFloor, sum_range_add, sub_eq_add_neg, gaussianFloor, sum_mul, ← sum_neg_distrib]
  refine congrArg₂ _ (sum_congr rfl fun j hj => ?_) (sum_congr rfl fun j hj => ?_)
  --> j : ℕ;  hj : j ∈ range B.terms  ⊢ (long)
  · simp only [ite_eq_left (mem_range.1 hj)]
  --> j : ℕ;  hj : j ∈ range n  ⊢ (long)
  · simp [hB, bell, mul_pow, pos j (mem_range.1 hj), mul_right_comm]

end Jellium

end Radial.Split

section Multipole.Sectors

/-! # Invariant forms of multipoles split into sectors

Under the rotations about an axis `n`, a multipole splits into a scalar, a transverse vector and a
transverse traceless tensor, of which the last vanishes in the plane. An invariant quadratic form
does not mix these sectors, so it is nonnegative if one ordinary matrix for each sector is. -/

open Matrix Finset

namespace Jellium.Multipole

variable {d : ℕ} {n : Point d} {X Y : Multipole d}

/-- The part of `X` that turns like a vector about the unit vector `n`. -/
noncomputable def transverse (X : Multipole d) (n : Point d) : Fin d → ℝ :=
  X.lower n - X.value n • n.ofLp

/-- The part of a tensor that is transverse to the unit vector `n` in both indices, and
traceless. -/
noncomputable def shear (X : Multipole d) (n : Point d) : Matrix (Fin d) (Fin d) ℝ :=
  X.matrix - vecMulVec n (X.lower n) - vecMulVec (X.lower n) n +
    (X.value n / (d - 1)) • (1 + (d - 2 : ℝ) • vecMulVec n n)

/-- The scalar product of the parts of `X` and `Y` in sector `σ`. -/
noncomputable def sectorProduct (σ : ℕ) (X Y : Multipole d) (n : Point d) : ℝ :=
  match σ with
  | 0 => X.value n * Y.value n
  | 1 => X.transverse n ⬝ᵥ Y.transverse n
  | _ + 2 => (X.shear n * (Y.shear n)ᵀ).trace

/-- The weight of sector `σ ≤ q` in contraction `q`. -/
noncomputable def sectorWeight (d q σ : ℕ) : ℝ :=
  if q = 2 ∧ σ = 0 then d / (d - 1) else if q = 2 ∧ σ = 1 then 2 else 1

theorem sectorProduct_one (hn : n ⬝ᵥ n = 1) (hX : 1 ≤ X.rank) (hY : 1 ≤ Y.rank) :
    sectorProduct 1 X Y n = contract 1 X Y n - contract 0 X Y n := by
  have euler {X : Multipole d} (h : 1 ≤ X.rank) : X.lower n ⬝ᵥ n = X.value n := by
    cases X <;> simp at h ⊢
  simp [sectorProduct, transverse, contract, hn, euler hX, euler hY, dotProduct_comm n (Y.lower n),
    mul_comm]

theorem sectorProduct_two (hd : 2 ≤ d) (hn : n ⬝ᵥ n = 1) (hX : 2 ≤ X.rank) (hY : 2 ≤ Y.rank) :
    sectorProduct 2 X Y n =
      contract 2 X Y n - 2 * contract 1 X Y n + (2 - d / (d - 1)) * contract 0 X Y n := by
  have : (d - 1 : ℝ) ≠ 0 := sub_ne_zero.2 (by norm_cast; /-> ⊢ ¬d = 1 -/ omega)
  rw [show contract 2 X Y n = (X.matrix * Y.matrixᵀ).trace from rfl]
  --> ⊢ sectorProduct 2 X Y n = (X.matrix * Y.matrixᵀ).trace - 2 * contract 1 X Y n + …
  match X, Y, hX, hY with | tensor G hG tG, tensor H hH tH, _, _ => ?_
  --> G : Matrix (Fin d) (Fin d) ℝ;  hG : G.IsSymm;  tG : G.trace = 0;  H : Matrix (Fin d) (Fin d) ℝ
  --> hH : H.IsSymm;  tH : H.trace = 0;  x✝¹ : 2 ≤ (tensor G hG tG).rank;  x✝ : 2 ≤ (tensor H hH tH).rank
  --> ⊢ sectorProduct 2 (tensor G hG tG) (tensor H hH tH) n = ((tensor G hG tG).matrix * (tensor H hH tH).matrixᵀ).trace - 2 * contract 1 (tensor G hG tG) (tensor H hH tH) n + (2 - ↑d / (↑d - 1)) * contract 0 (tensor G hG tG) (tensor H hH tH) n
  have flip (v) : v ᵥ* H = H *ᵥ v := by rw [← mulVec_transpose, hH]
  simp only [sectorProduct, shear, contract, value, lower, matrix, transpose_add, transpose_sub,
    transpose_smul, transpose_one, transpose_vecMulVec, hH.eq, mul_add, add_mul, mul_sub, sub_mul,
    smul_add, Matrix.smul_mul, Matrix.mul_smul, mul_one, one_mul, vecMulVec_mul_vecMulVec]
  simp only [mul_vecMulVec, vecMulVec_mul, flip, trace_add, trace_sub, trace_smul, trace_one,
    trace_vecMulVec, tG, tH, dotProduct_smul, hn, smul_eq_mul, Fintype.card_fin,
    dotProduct_comm n (_ *ᵥ _), mulVec_dot_comm hG (H *ᵥ n) n, mulVec_dot_comm hH (G *ᵥ n) n,
    dotProduct_comm (H *ᵥ n) (G *ᵥ n)]
  field_simp
  ring

/-- In the plane only one direction is transverse, so a traceless tensor on it vanishes. -/
theorem shear_plane {n : Point 2} {X : Multipole 2} (hn : n ⬝ᵥ n = 1) (hX : 2 ≤ X.rank) :
    X.shear n = 0 := by
  match X, hX with | tensor H symm traceless, _ => ?_
  --> H : Matrix (Fin 2) (Fin 2) ℝ;  symm : H.IsSymm;  traceless : H.trace = 0
  --> x✝ : 2 ≤ (tensor H symm traceless).rank  ⊢ (tensor H symm traceless).shear n = 0
  have off := symm.apply 0 1
  --> off : H 1 0 = H 0 1
  have diag := (trace_fin_two H).symm.trans traceless
  --> diag : H 0 0 + H 1 1 = 0
  rw [dotProduct, Fin.sum_univ_two] at hn
  --> hn : n.ofLp 0 * n.ofLp 0 + n.ofLp 1 * n.ofLp 1 = 1
  ext a b
  --> a b : Fin 2  ⊢ (tensor H symm traceless).shear n a b = 0 a b
  simp only [shear, value, lower, matrix, Matrix.add_apply, Matrix.sub_apply, vecMulVec_apply,
    Matrix.smul_apply, Matrix.one_apply, mulVec, dotProduct, Fin.sum_univ_two]
  --> ⊢ H a b - n.ofLp a * (H b 0 * n.ofLp 0 + H b 1 * n.ofLp 1) - (H a 0 * n.ofLp 0 + H a 1 * n.ofLp 1) * n.ofLp b + (((H 0 0 * n.ofLp 0 + H 0 1 * n.ofLp 1) * n.ofLp 0 + (H 1 0 * n.ofLp 0 + H 1 1 * n.ofLp 1) * n.ofLp 1) / (↑2 - 1)) • ((if a = b then 1 else 0) + (↑2 - 2) • (n.ofLp a * n.ofLp b)) = 0 a b
  fin_cases a <;> fin_cases b <;> norm_num <;> grind only

/-- A contraction along a unit vector is a weighted sum over the sectors. -/
theorem contract_eq_sum_sectors (hd : 2 ≤ d) (hn : n ⬝ᵥ n = 1) {q : ℕ} (hX : q ≤ X.rank)
    (hY : q ≤ Y.rank) : contract q X Y n =
      ∑ σ ∈ range (min 3 d), if σ ≤ q then sectorWeight d q σ * sectorProduct σ X Y n else 0 := by
  rw [sum_subset (range_mono (min_le_left 3 d)) fun σ h₁ h₂ => by
    --> σ : ℕ;  h₁ : σ ∈ range 3;  h₂ : σ ∉ range (min 3 d)
    --> ⊢ (if σ ≤ q then sectorWeight d q σ * sectorProduct σ X Y n else 0) = 0
    obtain ⟨rfl, rfl⟩ : d = 2 ∧ σ = 2 := by rw [mem_range] at h₁ h₂; /-> h₁ : σ < 3;  h₂ : ¬σ < min 3 d -/ omega
    --> ⊢ (if 2 ≤ q then sectorWeight 2 q 2 * sectorProduct 2 X Y n else 0) = 0
    exact ite_eq_right_iff.2 fun h => by simp [sectorProduct, shear_plane hn (h.trans hX)]]
  --> ⊢ contract q X Y n = ∑ x ∈ range 3, if x ≤ q then sectorWeight d q x * sectorProduct x X Y n else 0
  have zero : sectorProduct 0 X Y n = contract 0 X Y n := rfl
  have := hX.trans X.rank_le_two
  --> this : q ≤ 2
  interval_cases q
  --> hX : 0 ≤ X.rank;  hY : 0 ≤ Y.rank;  this : 0 ≤ 2
  --> ⊢ contract 0 X Y n = ∑ x ∈ range 3, if x ≤ 0 then sectorWeight d 0 x * sectorProduct x X Y n else 0
  · simp [sectorWeight, zero]
  --> hX : 1 ≤ X.rank;  hY : 1 ≤ Y.rank;  this : 1 ≤ 2
  --> ⊢ contract 1 X Y n = ∑ x ∈ range 3, if x ≤ 1 then sectorWeight d 1 x * sectorProduct x X Y n else 0
  · simp [sum_range_succ, sectorWeight, zero, sectorProduct_one hn hX hY]
  --> hX : 2 ≤ X.rank;  hY : 2 ≤ Y.rank;  this : 2 ≤ 2
  --> ⊢ contract 2 X Y n = ∑ x ∈ range 3, if x ≤ 2 then sectorWeight d 2 x * sectorProduct x X Y n else 0
  · simp [sum_range_succ, sectorWeight, zero, sectorProduct_two hd hn hX hY,
      sectorProduct_one hn (one_le_two.trans hX) (one_le_two.trans hY)]
    --> ⊢ contract 2 X Y n = ↑d / (↑d - 1) * contract 0 X Y n + 2 * (contract 1 X Y n - contract 0 X Y n) + (contract 2 X Y n - 2 * contract 1 X Y n + (2 - ↑d / (↑d - 1)) * contract 0 X Y n)
    ring

theorem sum_mul_sectorProduct_nonneg {N : ℕ} {M : ℕ → ℕ → ℝ} (h : Numerics.psd N M) (σ : ℕ)
    (X : ℕ → Multipole d) (n : Point d) :
    0 ≤ ∑ α ∈ range N, ∑ α' ∈ range N, M α α' * sectorProduct σ (X α) (X α') n := by
  have gram {ι : Type} [Fintype ι] (v : ι → ℕ → ℝ) :
      0 ≤ ∑ α ∈ range N, ∑ α' ∈ range N, M α α' * ∑ i, v i α * v i α' := by
    simp only [Finset.mul_sum, sum_comm (s := range N) (t := (univ : Finset ι))]
    --> ⊢ 0 ≤ ∑ y, ∑ x ∈ range N, ∑ x_1 ∈ range N, M x x_1 * (v y x * v y x_1)
    exact sum_nonneg fun i _ => by simpa only [mul_assoc, mul_left_comm] using h (v i)
  rcases σ with _ | _ | σ
  --> ⊢ 0 ≤ ∑ α ∈ range N, ∑ α' ∈ range N, M α α' * sectorProduct 0 (X α) (X α') n
  · simpa [sectorProduct] using gram fun (_ : Unit) α => (X α).value n
  --> ⊢ 0 ≤ ∑ α ∈ range N, ∑ α' ∈ range N, M α α' * sectorProduct (0 + 1) (X α) (X α') n
  · exact gram fun a α => (X α).transverse n a
  --> ⊢ 0 ≤ ∑ α ∈ range N, ∑ α' ∈ range N, M α α' * sectorProduct (σ + 1 + 1) (X α) (X α') n
  · simpa [sectorProduct, Fintype.sum_prod_type, Matrix.trace, Matrix.mul_apply] using
      gram fun (p : Fin d × Fin d) α => (X α).shear n p.1 p.2

/-- The entry in sector `σ`, at the distance `r`, of `∑ q, A q * contract q` between the ranks `ℓ`
and `ℓ'`. -/
noncomputable def sectorEntry (d σ ℓ ℓ' : ℕ) (A : ℕ → ℝ) (r : ℝ) : ℝ :=
  ∑ q ∈ range 3,
    if σ ≤ q ∧ q ≤ ℓ ∧ q ≤ ℓ' then sectorWeight d q σ * r ^ (ℓ - q + (ℓ' - q)) * A q else 0

theorem sum_mul_contract_eq (hd : 2 ≤ d) (hn : n ⬝ᵥ n = 1) (A : ℕ → ℝ) (r : ℝ) :
    ∑ q ∈ range 3, A q * contract q X Y (r • n) =
      ∑ σ ∈ range (min 3 d), sectorEntry d σ X.rank Y.rank A r * sectorProduct σ X Y n := by
  simp only [sectorEntry, Finset.sum_mul]
  --> ⊢ … = ∑ σ ∈ range (min 3 d), ∑ i ∈ range 3, (if σ ≤ i ∧ i ≤ X.rank ∧ i ≤ Y.rank then sectorWeight d i σ * r ^ (X.rank - i + (Y.rank - i)) * A i else 0) * sectorProduct σ X Y n
  rw [sum_comm]
  --> ⊢ … = ∑ y ∈ range 3, ∑ x ∈ range (min 3 d), (if x ≤ y ∧ y ≤ X.rank ∧ y ≤ Y.rank then sectorWeight d y x * r ^ (X.rank - y + (Y.rank - y)) * A y else 0) * sectorProduct x X Y n
  refine sum_congr rfl fun q _ => ?_
  --> q : ℕ;  x✝ : q ∈ range 3
  --> ⊢ A q * contract q X Y (r • n) = ∑ x ∈ range (min 3 d), (if x ≤ q ∧ q ≤ X.rank ∧ q ≤ Y.rank then sectorWeight d q x * r ^ (X.rank - q + (Y.rank - q)) * A q else 0) * sectorProduct x X Y n
  by_cases h : q ≤ X.rank ∧ q ≤ Y.rank
  --> h : q ≤ X.rank ∧ q ≤ Y.rank
  · simp only [contract_dilate, contract_eq_sum_sectors hd hn h.1 h.2, Finset.mul_sum, h, and_true]
    --> ⊢ ∑ i ∈ range (min 3 d), A q * (r ^ (X.rank - q + (Y.rank - q)) * if i ≤ q then sectorWeight d q i * sectorProduct i X Y n else 0) = ∑ x ∈ range (min 3 d), (if x ≤ q then … else 0) * sectorProduct x X Y n
    exact sum_congr rfl fun σ _ => by split_ifs <;> ring
  --> h : ¬(q ≤ X.rank ∧ q ≤ Y.rank)
  · simp [h, contract_eq_zero (q := q) (X := X) (Y := Y) (by omega)]

/-- An invariant form is nonnegative if its matrix in each sector is positive semidefinite. -/
theorem nonneg_of_sectors (hd : 2 ≤ d) {N : ℕ} {ℓ : ℕ → ℕ} (A : ℕ → ℕ → ℕ → ℝ) {x : Point d}
    (h : ∀ σ < min 3 d, Numerics.psd N fun α α' => sectorEntry d σ (ℓ α) (ℓ α') (A α α') ‖x‖)
    {X : ℕ → Multipole d} (hX : ∀ α < N, (X α).rank = ℓ α) :
    0 ≤ ∑ α ∈ range N, ∑ α' ∈ range N, ∑ q ∈ range 3, A α α' q * contract q (X α) (X α') x := by
  have : NeZero d := ⟨by omega⟩
  obtain ⟨n, unit, hx⟩ : ∃ n : Point d, ‖n‖ = 1 ∧ x = ‖x‖ • n := by
    rcases eq_or_ne x 0 with rfl | hx
    --> h : ∀ σ < min 3 d, Numerics.psd N fun α α' => sectorEntry d σ (ℓ α) (ℓ α') (A α α') ‖0‖
    --> ⊢ ∃ n, ‖n‖ = 1 ∧ 0 = ‖0‖ • n
    · simpa using exists_norm_eq (Point d) zero_le_one
    --> hx : x ≠ 0
    · exact ⟨‖x‖⁻¹ • x, by simp [norm_smul, hx]⟩
  have hn : n ⬝ᵥ n = 1 := by simp [← inner_eq_dot, unit]
  rw [hx]
  --> ⊢ 0 ≤ ∑ α ∈ range N, ∑ α' ∈ range N, ∑ q ∈ range 3, A α α' q * contract q (X α) (X α') (‖x‖ • n)
  simp only [sum_mul_contract_eq hd hn, sum_comm (s := range N) (t := range (min 3 d))]
  --> ⊢ 0 ≤ ∑ y ∈ range (min 3 d), ∑ x_1 ∈ range N, ∑ x_2 ∈ range N, sectorEntry d y (X x_1).rank (X x_2).rank (A x_1 x_2) ‖x‖ * sectorProduct y (X x_1) (X x_2) n
  refine sum_nonneg fun σ hσ => (sum_mul_sectorProduct_nonneg (h σ (mem_range.1 hσ)) σ X n).trans_eq
    (sum_congr rfl fun α hα => sum_congr rfl fun α' hα' => ?_)
  --> σ : ℕ;  hσ : σ ∈ range (min 3 d);  α : ℕ;  hα : α ∈ range N;  α' : ℕ;  hα' : α' ∈ range N
  --> ⊢ sectorEntry d σ (ℓ α) (ℓ α') (A α α') ‖x‖ * sectorProduct σ (X α) (X α') n = sectorEntry d σ (X α).rank (X α').rank (A α α') ‖x‖ * sectorProduct σ (X α) (X α') n
  rw [hX α (mem_range.1 hα), hX α' (mem_range.1 hα')]

end Jellium.Multipole

end Multipole.Sectors

section Multipole.Forms

/-! # Invariant forms made of polynomials and Gaussians

The forms that we test depend polynomially on two parameters, and on the distance `r` through powers
times Gaussians. So do their matrices in each sector. We enclose each such function of `r` by a
Taylor polynomial on a finite piece, and by a constant on the unbounded one. -/

open Finset Real

namespace Jellium

/-- A double sum, with its two indices packed into one. -/
theorem sum_range_mul_div_mod (A : ℕ) {B : ℕ} (g : ℕ → ℕ → ℝ) :
    ∑ c ∈ range (A * B), g (c / B) (c % B) = ∑ a ∈ range A, ∑ b ∈ range B, g a b := by
  simp only [sum_range, ← Fintype.sum_prod_type']
  exact Fintype.sum_equiv finProdFinEquiv.symm _ _ fun _ => rfl

theorem abs_sum_mul_pow_le {u : ℝ} (hu : u ∈ Set.Icc 0 1) (s : Finset ℕ) (c : ℕ → ℝ) (e : ℕ → ℕ) :
    |∑ k ∈ s, c k * u ^ e k| ≤ ∑ k ∈ s, |c k| :=
  (abs_sum_le_sum_abs _ _).trans <| sum_le_sum fun k _ => by
    grw [abs_mul, abs_of_nonneg (pow_nonneg hu.1 _), pow_le_one₀ hu.1 hu.2, mul_one]

theorem Encloses.truncate {f : ℝ → ℝ} {D n : ℕ} {T : ℕ → ℝ} {ε : ℝ} (h : Encloses f (D + n) T ε) :
    Encloses f n T (ε + ∑ k ∈ range D, |T (n + k)|) := fun u hu => by
  --> ⊢ |f u - ∑ k ∈ range n, T k * u ^ k| ≤ ε + ∑ k ∈ range D, |T (n + k)|
  grw [← h u hu, ← abs_sum_mul_pow_le hu _ _ (n + ·), ← abs_add_le, add_comm D, sum_range_add,
    ← sub_sub, sub_add_cancel]

/-- The value of a polynomial in two variables, as a function of its `A * B` coefficients. -/
noncomputable def bivariate (A B : ℕ) (t₁ t₂ : ℝ) (c : ℕ → ℕ → ℝ) : ℝ :=
  ∑ a ∈ range A, (∑ b ∈ range B, c a b * t₂ ^ b) * t₁ ^ a

section
variable {A B : ℕ} {t₁ t₂ : ℝ} {c c' : ℕ → ℕ → ℝ}

theorem bivariate_congr (h : ∀ a < A, ∀ b < B, c a b = c' a b) :
    bivariate A B t₁ t₂ c = bivariate A B t₁ t₂ c' := by
  simp +contextual [bivariate, sum_range, h]

theorem bivariate_sum_mul (s : Finset ℕ) (c : ℕ → ℕ → ℕ → ℝ) (w : ℕ → ℝ) :
    bivariate A B t₁ t₂ (fun a b => ∑ k ∈ s, c k a b * w k) =
      ∑ k ∈ s, bivariate A B t₁ t₂ (c k) * w k := by
  simp only [bivariate, sum_mul, sum_comm (s := s)]
  --> ⊢ ∑ x ∈ range A, ∑ x_1 ∈ range B, ∑ i ∈ s, c i x x_1 * w i * t₂ ^ x_1 * t₁ ^ x = ∑ x ∈ range A, ∑ y ∈ range B, ∑ x_1 ∈ s, c x_1 x y * t₂ ^ y * t₁ ^ x * w x_1
  congr! 3
  --> a✝² : x✝² ∈ range A;  a✝¹ : x✝¹ ∈ range B;  a✝ : x✝ ∈ s
  --> ⊢ c x✝ x✝² x✝¹ * w x✝ * t₂ ^ x✝¹ * t₁ ^ x✝² = c x✝ x✝² x✝¹ * t₂ ^ x✝¹ * t₁ ^ x✝² * w x✝
  ring

theorem abs_bivariate_le (h₁ : t₁ ∈ Set.Icc 0 1) (h₂ : t₂ ∈ Set.Icc 0 1) :
    |bivariate A B t₁ t₂ c| ≤ ∑ a ∈ range A, ∑ b ∈ range B, |c a b| :=
  (abs_sum_mul_pow_le h₁ _ _ id).trans (sum_le_sum fun _ _ => abs_sum_mul_pow_le h₂ _ _ id)

end

/-! ## Powers times Gaussians -/

/-- `(c + h * u) ^ e` times the Taylor polynomial of degree `n` of `exp (-a * (c + h * u) ^ 2)`. -/
noncomputable def shapeSeries (e n : ℕ) (a c h : ℝ) (k : ℕ) : ℝ :=
  ∑ l ∈ range (e + 1), if l ≤ k ∧ k < l + (n + 1) then
    h ^ l * c ^ (e - l) * e.choose l * gaussSeries (√a * c) (√a * h) (k - l) else 0

/-- The enclosure of a power times a Gaussian on `[c, c + h]`. -/
theorem encloses_shapeSeries (e n : ℕ) {a c h : ℝ} (ha : 0 ≤ a) (hc : 0 ≤ c) (hh : 0 ≤ h) :
    Encloses (fun u => (c + h * u) ^ e * exp (-a * (c + h * u) ^ 2)) (n + 1) (shapeSeries e n a c h)
      ((∑ l ∈ range (e + 1), |h ^ l * c ^ (e - l) * e.choose l|) * gaussResidual (√a * c) (√a * h) n
        + ∑ k ∈ range (e + 1), |shapeSeries e n a c h (n + 1 + k)|) := by
  have power (u) :
      (c + h * u) ^ e = ∑ l ∈ range (e + 1), h ^ l * c ^ (e - l) * e.choose l * u ^ l := by
    rw [add_comm, add_pow]
    --> ⊢ ∑ m ∈ range (e + 1), (h * u) ^ m * c ^ (e - m) * ↑(e.choose m) = …
    exact sum_congr rfl fun l _ => by ring
  have rate (u) : -a * (c + h * u) ^ 2 = -(√a * c + √a * h * u) ^ 2 := by
    linear_combination (c + h * u) ^ 2 * sq_sqrt ha
  simp only [power, rate]
  --> ⊢ Encloses (fun u => (∑ l ∈ range (e + 1), h ^ l * c ^ (e - l) * ↑(e.choose l) * u ^ l) * rexp (-(√a * c + √a * h * u) ^ 2)) (n + 1) (shapeSeries e n a c h) …
  exact ((encloses_gaussSeries (by positivity) (by positivity) n).polynomial_mul _ _).truncate

/-- Beyond its maximum, a power times a Gaussian is constant or small. -/
theorem abs_shape_sub_le {e : ℕ} {a R r : ℝ} (hR : 0 < R) (hr : R ≤ r) (he : e ≤ 2 * a * R ^ 2) :
    |r ^ e * exp (-a * r ^ 2) - if a = 0 then 1 else 0| ≤
      if a = 0 then 0 else R ^ e * exp (-a * R ^ 2) := by
  split_ifs with ha
  --> ha : a = 0  ⊢ |r ^ e * rexp (-a * r ^ 2) - 1| ≤ 0
  · simp_all
  --> ha : ¬a = 0  ⊢ |r ^ e * rexp (-a * r ^ 2) - 0| ≤ R ^ e * rexp (-a * R ^ 2)
  · have := hR.trans_le hr
    --> this : 0 < r
    rw [sub_zero, abs_of_pos (by positivity)]
    --> ⊢ r ^ e * rexp (-a * r ^ 2) ≤ R ^ e * rexp (-a * R ^ 2)
    exact pow_mul_gaussian_le hR hr he

/-! ## The coefficients in a sector -/

namespace Multipole

/-- The coefficient of `r ^ e` in sector `σ` of `∑ q, ∑ p, c q p * r ^ (2 * p) * contract q`. -/
noncomputable def sectorCoeff (d σ ℓ ℓ' : ℕ) (c : ℕ → ℕ → ℝ) (e : ℕ) : ℝ :=
  ∑ q ∈ range 3, if σ ≤ q ∧ q ≤ ℓ ∧ q ≤ ℓ' then
    ∑ p ∈ range 4, if ℓ - q + (ℓ' - q) + 2 * p = e then sectorWeight d q σ * c q p else 0 else 0

/-- An entry in a sector is a polynomial in `r`, of degree at most `2 + 2 + 6`. -/
theorem sum_sectorCoeff (d σ : ℕ) {ℓ ℓ' : ℕ} (h : ℓ ≤ 2) (h' : ℓ' ≤ 2) (c : ℕ → ℕ → ℝ) (r : ℝ) :
    ∑ e ∈ range 11, sectorCoeff d σ ℓ ℓ' c e * r ^ e =
      sectorEntry d σ ℓ ℓ' (fun q => ∑ p ∈ range 4, c q p * (r ^ 2) ^ p) r := by
  simp only [sectorCoeff, sum_mul, ite_mul, zero_mul]
  --> ⊢ (∑ e ∈ range 11, ∑ x ∈ range 3, if σ ≤ x ∧ x ≤ ℓ ∧ x ≤ ℓ' then ∑ x_1 ∈ range 4, if ℓ - x + (ℓ' - x) + 2 * x_1 = e then sectorWeight d x σ * c x x_1 * r ^ e else 0 else 0) = …
  refine sum_comm.trans (sum_congr rfl fun q _ => ?_)
  --> q : ℕ;  x✝ : q ∈ range 3
  --> ⊢ (∑ x ∈ range 11, if σ ≤ q ∧ q ≤ ℓ ∧ q ≤ ℓ' then ∑ x_1 ∈ range 4, if ℓ - q + (ℓ' - q) + 2 * x_1 = x then sectorWeight d q σ * c q x_1 * r ^ x else 0 else 0) = if σ ≤ q ∧ q ≤ ℓ ∧ q ≤ ℓ' then sectorWeight d q σ * r ^ (ℓ - q + (ℓ' - q)) * … q else 0
  split_ifs
  --> h✝ : σ ≤ q ∧ q ≤ ℓ ∧ q ≤ ℓ'  ⊢ (∑ x ∈ range 11, …) = …
  · rw [sum_comm, mul_sum]
    --> ⊢ (∑ y ∈ range 4, ∑ x ∈ range 11, if ℓ - q + (ℓ' - q) + 2 * y = x then sectorWeight d q σ * c q y * r ^ x else 0) = ∑ i ∈ range 4, … * (c q i * (r ^ 2) ^ i)
    refine sum_congr rfl fun p hp => ?_
    --> p : ℕ;  hp : p ∈ range 4
    --> ⊢ (∑ x ∈ range 11, if ℓ - q + (ℓ' - q) + 2 * p = x then sectorWeight d q σ * c q p * r ^ x else 0) = … * (c q p * (r ^ 2) ^ p)
    rw [sum_ite_eq, ite_eq_left (by rw [mem_range] at hp ⊢; /-> hp : p < 4  ⊢ ℓ - q + (ℓ' - q) + 2 * p < 11 -/ omega)]
    --> ⊢ sectorWeight d q σ * c q p * r ^ (ℓ - q + (ℓ' - q) + 2 * p) = …
    ring
  --> h✝ : ¬(σ ≤ q ∧ q ≤ ℓ ∧ q ≤ ℓ')  ⊢ ∑ x ∈ range 11, 0 = 0
  · exact sum_const_zero

theorem sum_sectorEntry_mul (d σ ℓ ℓ' : ℕ) (s : Finset ℕ) (A : ℕ → ℕ → ℝ) (w : ℕ → ℝ) (r : ℝ) :
    ∑ k ∈ s, sectorEntry d σ ℓ ℓ' (A k) r * w k =
      sectorEntry d σ ℓ ℓ' (fun q => ∑ k ∈ s, A k q * w k) r := by
  simp only [sectorEntry, sum_mul]
  --> ⊢ ∑ k ∈ s, ∑ i ∈ range 3, (if σ ≤ i ∧ i ≤ ℓ ∧ i ≤ ℓ' then sectorWeight d i σ * r ^ (ℓ - i + (ℓ' - i)) * A k i else 0) * w k = ∑ x ∈ range 3, if σ ≤ x ∧ x ≤ ℓ ∧ x ≤ ℓ' then sectorWeight d x σ * r ^ (ℓ - x + (ℓ' - x)) * ∑ k ∈ s, A k x * w k else 0
  exact sum_comm.trans (sum_congr rfl fun q _ => by simp [mul_sum, mul_assoc])

end Multipole

end Jellium

end Multipole.Forms

section Multipole.DeBoor

/-! # De Boor's control points

Write a polynomial of degree `n` as a symmetric function of `n` variables that is affine in each.
Its values at `n` consecutive knots are the control points, and the polynomial stays in their convex
hull. They approach it quadratically as the knots get closer, and each new knot costs only one more
point, where a subdivision of Bernstein's form would cost `n`. -/

open Finset Polynomial

namespace Jellium

variable {κ : ℕ → ℝ} {t b : ℝ}

/-- The generating function of the elementary symmetric polynomials of `n` knots. -/
noncomputable def knotPolynomial (κ : ℕ → ℝ) (n : ℕ) : ℝ[X] := ∏ l ∈ range n, (1 + C (κ l) * X)

/-- The recursion for the elementary symmetric polynomials determines them. -/
theorem eq_coeff_knotPolynomial {E : ℕ → ℕ → ℝ} (h : ∀ l a, E l a = if a = 0 then 1 else
    if l < a then 0 else E (l - 1) a + κ (l - 1) * E (l - 1) (a - 1)) (l a : ℕ) :
    E l a = (knotPolynomial κ l).coeff a := by
  induction l generalizing a with
  --> ⊢ E 0 a = (knotPolynomial κ 0).coeff a
  | zero => cases a <;> simp [h 0, knotPolynomial, coeff_one]
  | succ l ih =>
    --> ih : ∀ (a : ℕ), E l a = (knotPolynomial κ l).coeff a
    --> ⊢ E (l + 1) a = (knotPolynomial κ (l + 1)).coeff a
    rw [h, knotPolynomial, prod_range_succ, ← knotPolynomial, mul_one_add, mul_left_comm]
    --> ⊢ (if a = 0 then 1 else if l + 1 < a then 0 else E (l + 1 - 1) a + κ (l + 1 - 1) * E (l + 1 - 1) (a - 1)) = (knotPolynomial κ l + C (κ l) * (knotPolynomial κ l * X)).coeff a
    rcases a with _ | a
    --> ⊢ (if 0 = 0 then 1 else if l + 1 < 0 then 0 else E (l + 1 - 1) 0 + κ (l + 1 - 1) * E (l + 1 - 1) (0 - 1)) = … 0
    · simp [← ih, h l 0]
    --> ⊢ (if a + 1 = 0 then 1 else if l + 1 < a + 1 then 0 else E (l + 1 - 1) (a + 1) + κ (l + 1 - 1) * E (l + 1 - 1) (a + 1 - 1)) = … (a + 1)
    · have zero (a) (ha : l < a) : E l a = 0 := by rw [h, ite_eq_right (by omega), ite_eq_left ha]
      simpa +contextual [← ih, zero] using fun ha : l < a => (zero (a + 1) (by omega)).symm

/-- De Boor's algorithm replaces one knot after another by `t`, through convex combinations. -/
theorem le_apply_pow_of_knots {s n : ℕ} (L : ℝ[X] →ₗ[ℝ] ℝ) (left : ∀ i ≤ s, κ i ≤ t)
    (right : ∀ l < n, t ≤ κ (s + l + 1))
    (h : ∀ l ≤ n, b ≤ L (knotPolynomial (fun m => κ (s + l - m)) n)) :
    b ≤ L ((1 + C t * X) ^ n) := by
  induction n generalizing L with
  --> right : ∀ l < 0, t ≤ κ (s + l + 1);  h : ∀ l ≤ 0, b ≤ L (knotPolynomial (fun m => κ (s + l - m)) 0)
  --> ⊢ b ≤ L ((1 + C t * X) ^ 0)
  | zero => simpa [knotPolynomial] using h 0 le_rfl
  | succ n ih =>
    --> ih : ∀ (L : ℝ[X] →ₗ[ℝ] ℝ), (∀ l < n, t ≤ κ (s + l + 1)) → (∀ l ≤ n, b ≤ L (knotPolynomial (fun m => κ (s + l - m)) n)) → b ≤ L ((1 + C t * X) ^ n)
    --> right : ∀ l < n + 1, t ≤ κ (s + l + 1)
    --> h : ∀ l ≤ n + 1, b ≤ L (knotPolynomial (fun m => κ (s + l - m)) (n + 1))
    --> ⊢ b ≤ L ((1 + C t * X) ^ (n + 1))
    rw [pow_succ, ← LinearMap.mulRight_apply (R := ℝ), ← LinearMap.comp_apply]
    --> ⊢ b ≤ (L ∘ₗ LinearMap.mulRight ℝ (1 + C t * X)) ((1 + C t * X) ^ n)
    refine ih (L ∘ₗ .mulRight ℝ (1 + C t * X)) (fun l hl => right l (by omega)) fun l hl => ?_
    --> l : ℕ;  hl : l ≤ n
    --> ⊢ b ≤ (L ∘ₗ LinearMap.mulRight ℝ (1 + C t * X)) (knotPolynomial (fun m => κ (s + l - m)) n)
    have affine (p : ℝ[X]) (u) : L (p * (1 + C u * X)) = L p + u * L (p * X) := by
      simp [mul_add, C_mul']
    have low := h l (by omega)
    --> low : b ≤ L (knotPolynomial (fun m => κ (s + l - m)) (n + 1))
    have high := h (l + 1) (by omega)
    --> high : b ≤ L (knotPolynomial (fun m => κ (s + (l + 1) - m)) (n + 1))
    rw [knotPolynomial, prod_range_succ, affine, ← knotPolynomial] at low
    --> low : b ≤ L (knotPolynomial (fun x => κ (s + l - x)) n) + κ (s + l - n) * L (knotPolynomial (fun x => κ (s + l - x)) n * X)
    simp only [knotPolynomial, prod_range_succ', affine, ← add_assoc, Nat.add_sub_add_right,
      Nat.sub_zero] at high
    --> high : b ≤ L (∏ x ∈ range n, (1 + C (κ (s + l - x)) * X)) + κ (s + l + 1) * L ((∏ x ∈ range n, (1 + C (κ (s + l - x)) * X)) * X)
    rw [LinearMap.comp_apply, LinearMap.mulRight_apply, affine]
    --> ⊢ b ≤ L (knotPolynomial (fun m => κ (s + l - m)) n) + t * L (knotPolynomial (fun m => κ (s + l - m)) n * X)
    rcases le_total 0 (L (knotPolynomial (fun m => κ (s + l - m)) n * X)) with sign | sign
    --> sign : 0 ≤ L (knotPolynomial (fun m => κ (s + l - m)) n * X)
    · grw [low, left (s + l - n) (by omega)]
    --> sign : L (knotPolynomial (fun m => κ (s + l - m)) n * X) ≤ 0
    · exact high.trans (add_le_add le_rfl (mul_le_mul_of_nonpos_right (right l (by omega)) sign))

/-- The weight of power `a` in control point `i`, for polynomials with `D` coefficients. -/
noncomputable def controlWeight (κ : ℕ → ℝ) (D i a : ℕ) : ℝ :=
  (knotPolynomial (fun l => κ (i - l)) (D - 1)).coeff a / (D - 1).choose a

/-- The `P` knots rise from zero, and reach one with `D - 1` to go. -/
def IsKnots (κ : ℕ → ℝ) (D P : ℕ) : Prop :=
  D ≤ 1 ∨ κ 0 = 0 ∧ κ (P + 1 - D) = 1 ∧ ∀ k < P - 1, κ k ≤ κ (k + 1)

theorem IsKnots.exists_span {n P : ℕ} (h : IsKnots κ (n + 2) P) (ht : t ∈ Set.Icc 0 1) :
    ∃ s, s + (n + 1) < P ∧ (∀ i ≤ s, κ i ≤ t) ∧ ∀ l < n + 1, t ≤ κ (s + l + 1) := by
  obtain ⟨first, last, rise⟩ := h.resolve_left (by omega)
  --> first : κ 0 = 0;  last : κ (P + 1 - (n + 2)) = 1;  rise : ∀ k < P - 1, κ k ≤ κ (k + 1)
  obtain ⟨m, hm⟩ := Nat.exists_eq_succ_of_ne_zero (n := P + 1 - (n + 2)) fun h => by simp_all
  --> m : ℕ;  hm : P + 1 - (n + 2) = m.succ
  have top : t ≤ κ (m + 1) := ht.2.trans (hm ▸ last).ge
  have ex : ∃ s, t ≤ κ (s + 1) := ⟨m, top⟩
  have := Nat.find_min' ex top
  --> this : Nat.find ex ≤ m
  refine ⟨Nat.find ex, by omega, fun i hi => ?_, fun l hl => ?_⟩
  --> i : ℕ;  hi : i ≤ Nat.find ex  ⊢ κ i ≤ t
  · cases i with
    --> hi : 0 ≤ Nat.find ex  ⊢ κ 0 ≤ t
    | zero => exact first.trans_le ht.1
    --> hi : i + 1 ≤ Nat.find ex  ⊢ κ (i + 1) ≤ t
    | succ i => exact le_of_not_ge (Nat.find_min ex hi)
  --> l : ℕ;  hl : l < n + 1  ⊢ t ≤ κ (Nat.find ex + l + 1)
  · induction l with
    --> hl : 0 < n + 1  ⊢ t ≤ κ (Nat.find ex + 0 + 1)
    | zero => exact Nat.find_spec ex
    --> ih : l < n + 1 → t ≤ κ (Nat.find ex + l + 1);  hl : l + 1 < n + 1
    --> ⊢ t ≤ κ (Nat.find ex + (l + 1) + 1)
    | succ l ih => exact (ih (by omega)).trans (rise _ (by omega))

/-- On `[0, 1]`, a polynomial is at least as large as the least of its control points. -/
theorem IsKnots.le_polynomial {D P : ℕ} {c : ℕ → ℝ} (knots : IsKnots κ D P) (hP : 0 < P)
    (h : ∀ i < P, b ≤ ∑ a ∈ range D, c a * controlWeight κ D i a) (ht : t ∈ Set.Icc 0 1) :
    b ≤ ∑ a ∈ range D, c a * t ^ a := by
  match D with
  | 0 | 1 => simpa [controlWeight, knotPolynomial] using h 0 hP
  | n + 2 =>
    --> n : ℕ;  knots : IsKnots κ (n + 2) P
    --> h : ∀ i < P, b ≤ ∑ a ∈ range (n + 2), c a * controlWeight κ (n + 2) i a
    --> ⊢ b ≤ ∑ a ∈ range (n + 2), c a * t ^ a
    obtain ⟨s, hs, left, right⟩ := knots.exists_span ht
    --> s : ℕ;  hs : s + (n + 1) < P;  left : ∀ i ≤ s, κ i ≤ t;  right : ∀ l < n + 1, t ≤ κ (s + l + 1)
    let L := ∑ a ∈ range (n + 2), (c a / (n + 1).choose a) • lcoeff ℝ a
    have hL (p) : L p = ∑ a ∈ range (n + 2), c a * (p.coeff a / (n + 1).choose a) := by
      simp [L, mul_comm_div]
    have := le_apply_pow_of_knots L left right fun l hl =>
      (h (s + l) (by omega)).trans_eq (hL _).symm
    --> this : b ≤ L ((1 + C t * X) ^ (n + 1))
    rw [hL, show (1 + C t * X) ^ (n + 1) = ((1 + X) ^ (n + 1)).comp (C t * X) by simp] at this
    --> this : b ≤ ∑ a ∈ range (n + 2), c a * ((((1 + X) ^ (n + 1)).comp (C t * X)).coeff a / ↑((n + 1).choose a))
    refine this.trans_eq (sum_congr rfl fun a ha => ?_)
    --> a : ℕ;  ha : a ∈ range (n + 2)
    --> ⊢ c a * ((((1 + X) ^ (n + 1)).comp (C t * X)).coeff a / ↑((n + 1).choose a)) = c a * t ^ a
    have := Nat.choose_pos (mem_range_succ_iff.1 ha)
    --> this : 0 < (n + 1).choose a
    rw [comp_C_mul_X_coeff, coeff_one_add_X_pow]
    --> ⊢ c a * (↑((n + 1).choose a) * t ^ a / ↑((n + 1).choose a)) = c a * t ^ a
    field_simp

end Jellium

end Multipole.DeBoor

section Multipole.Triangle

/-! # Quadratic forms given by a lower triangle

A numerical test stores only half of a quadratic form, only its rows and terms that do not vanish,
and only approximately. These lemmas lead back to the form itself. -/

open Finset Numerics

namespace Jellium

variable {n : ℕ} {M A : ℕ → ℕ → ℝ} {slack : ℕ → ℝ}

/-- A sum may run over a list that has each of its nonzero terms once. -/
theorem sum_range_comp_eq {K : ℕ} {pick : ℕ → ℕ} {g : ℕ → ℝ} (lt : ∀ k < K, pick k < n)
    (once : ∀ j < n, (∑ k ∈ range K, if pick k = j then 1 else 0) = 1 ∨ g j = 0) :
    ∑ k ∈ range K, g (pick k) = ∑ j ∈ range n, g j := by
  rw [← sum_fiberwise_of_maps_to' (t := range n) (g := pick) (by simpa using lt)]
  refine sum_congr rfl fun j hj => ?_
  rw [sum_const, card_filter]
  rcases once j (mem_range.1 hj) with h | h <;> simp only [h, one_smul, smul_zero]

theorem psd_of_listed_rows {K : ℕ} {pick : ℕ → ℕ} (h : psd K fun i j => M (pick i) (pick j))
    (lt : ∀ k < K, pick k < n) (once : ∀ j < n,
      (∑ k ∈ range K, if pick k = j then 1 else 0) = 1 ∨ ∀ i, M i j = 0 ∧ M j i = 0) : psd n M := by
  intro y
  rw [← sum_range_comp_eq lt fun j hj => (once j hj).imp_right fun h => by simp [h]]
  --> ⊢ 0 ≤ ∑ k ∈ range K, ∑ j ∈ range n, y (pick k) * M (pick k) j * y j
  refine (h (y ∘ pick)).trans_eq (sum_congr rfl fun i _ => ?_)
  --> i : ℕ;  x✝ : i ∈ range K
  --> ⊢ ∑ j ∈ range K, (y ∘ pick) i * (fun i j => M (pick i) (pick j)) i j * (y ∘ pick) j = ∑ j ∈ range n, y (pick i) * M (pick i) j * y j
  exact sum_range_comp_eq (g := fun j => y (pick i) * M (pick i) j * y j) lt fun j hj =>
    (once j hj).imp_right fun h => by simp [h]

/-- The quadratic form of the lower triangle of `M` is at least the diagonal form `slack`. -/
def TriangleAbove (n : ℕ) (slack : ℕ → ℝ) (M : ℕ → ℕ → ℝ) : Prop :=
  psd n fun i j => if j ≤ i then M i j - if i = j then slack i else 0 else 0

theorem triangleAbove_iff : TriangleAbove n slack M ↔ ∀ y : ℕ → ℝ, ∑ i ∈ range n, slack i * y i ^ 2
    ≤ ∑ i ∈ range n, ∑ j ∈ range n, (if j ≤ i then y i * y j else 0) * M i j := by
  refine forall_congr' fun y => ?_
  --> y : ℕ → ℝ
  have split (i j) : y i * (if j ≤ i then M i j - if i = j then slack i else 0 else 0) * y j =
      (if j ≤ i then y i * y j else 0) * M i j - if i = j then slack i * y i ^ 2 else 0 := by grind
  simp only [split, sum_sub_distrib, sum_ite_eq, sum_ite_mem, inter_self, sub_nonneg]

/-- A matrix polynomial obeys every bound that all its control points obey. -/
theorem IsKnots.triangleAbove {κ : ℕ → ℝ} {D P : ℕ} {c : ℕ → ℕ → ℕ → ℝ} (knots : IsKnots κ D P)
    (hP : 0 < P) {t : ℝ} (ht : t ∈ Set.Icc 0 1)
    (h : ∀ k < P, TriangleAbove n slack fun i j => ∑ a ∈ range D, c i j a * controlWeight κ D k a) :
    TriangleAbove n slack fun i j => ∑ a ∈ range D, c i j a * t ^ a := by
  simp only [triangleAbove_iff, mul_sum, sum_comm (s := range n) (t := range D)] at h ⊢
  --> h : ∀ k < P, ∀ (y : ℕ → ℝ), ∑ i ∈ range n, slack i * y i ^ 2 ≤ ∑ y_1 ∈ range D, ∑ x ∈ range n, ∑ x_1 ∈ range n, (if x_1 ≤ x then y x * y x_1 else 0) * (c x x_1 y_1 * controlWeight κ D k y_1)
  --> ⊢ ∀ (y : ℕ → ℝ), ∑ i ∈ range n, slack i * y i ^ 2 ≤ ∑ y_1 ∈ range D, ∑ x ∈ range n, ∑ x_1 ∈ range n, (if x_1 ≤ x then y x * y x_1 else 0) * (c x x_1 y_1 * t ^ y_1)
  simp only [← mul_assoc, ← sum_mul] at h ⊢
  --> h : ∀ k < P, ∀ (y : ℕ → ℝ), ∑ i ∈ range n, slack i * y i ^ 2 ≤ ∑ x ∈ range D, (∑ i ∈ range n, ∑ i_1 ∈ range n, (if i_1 ≤ i then y i * y i_1 else 0) * c i i_1 x) * controlWeight κ D k x
  --> ⊢ ∀ (y : ℕ → ℝ), ∑ i ∈ range n, slack i * y i ^ 2 ≤ ∑ x ∈ range D, (∑ i ∈ range n, ∑ i_1 ∈ range n, (if i_1 ≤ i then y i * y i_1 else 0) * c i i_1 x) * t ^ x
  exact fun y => knots.le_polynomial hP (h · · y) ht

/-- Errors `E` in the entries cost a weighted sum of each row on the diagonal. -/
theorem TriangleAbove.of_near {E : ℕ → ℕ → ℝ} {w : ℕ → ℝ} (h : TriangleAbove n slack A)
    (near : ∀ i < n, ∀ j ≤ i, |M i j - A i j| ≤ E i j) (pos : ∀ i < n, 0 < w i)
    (paid : ∀ i < n, slack i = ∑ j ∈ range n, E (max i j) (min i j) * (w i / w j)) :
    TriangleAbove n 0 M := by
  rw [triangleAbove_iff] at h ⊢
  --> h : ∀ (y : ℕ → ℝ), ∑ i ∈ range n, slack i * y i ^ 2 ≤ ∑ i ∈ range n, ∑ j ∈ range n, (if j ≤ i then y i * y j else 0) * A i j
  --> ⊢ ∀ (y : ℕ → ℝ), ∑ i ∈ range n, 0 i * y i ^ 2 ≤ ∑ i ∈ range n, ∑ j ∈ range n, (if j ≤ i then y i * y j else 0) * M i j
  intro y
  --> y : ℕ → ℝ
  let cost (i j) := E (max i j) (min i j) * (w i / w j) * y i ^ 2
  have entry (i) (hi : i < n) (j) (hj : j < n) :
      (if j ≤ i then y i * y j else 0) * (A i j - M i j) ≤ (cost i j + cost j i) / 2 := by
    have := pos i hi
    --> this : 0 < w i
    have := pos j hj
    --> this : 0 < w j
    have hE := near _ (max_lt hi hj) (min i j) min_le_max
    --> hE : |M (max i j) (min i j) - A (max i j) (min i j)| ≤ E (max i j) (min i j)
    simp only [cost, max_comm j, min_comm j]
    --> ⊢ … ≤ (E (max i j) (min i j) * (w i / w j) * y i ^ 2 + E (max i j) (min i j) * (w j / w i) * y j ^ 2) / 2
    grw [← hE]
    --> ⊢ … ≤ (|M (max i j) (min i j) - A (max i j) (min i j)| * (w i / w j) * y i ^ 2 + |M (max i j) (min i j) - A (max i j) (min i j)| * (w j / w i) * y j ^ 2) / 2
    split_ifs with hij
    --> hij : j ≤ i  ⊢ y i * y j * (A i j - M i j) ≤ …
    · grw [max_eq_left hij, min_eq_right hij, le_abs_self (y i * y j * _)]
      --> ⊢ |y i * y j * (A i j - M i j)| ≤ (|M i j - A i j| * (w i / w j) * y i ^ 2 + |M i j - A i j| * (w j / w i) * y j ^ 2) / 2
      rw [abs_mul, abs_mul, abs_sub_comm, ← sq_abs (y i), ← sq_abs (y j)]
      --> ⊢ |y i| * |y j| * |M i j - A i j| ≤ (|M i j - A i j| * (w i / w j) * |y i| ^ 2 + |M i j - A i j| * (w j / w i) * |y j| ^ 2) / 2
      field_simp
      --> ⊢ |y i| * |y j| * |M i j - A i j| * w i * w j * 2 ≤ |M i j - A i j| * (|y i| ^ 2 * w i ^ 2 + |y j| ^ 2 * w j ^ 2)
      linarith [mul_nonneg (abs_nonneg (M i j - A i j)) (sq_nonneg (w i * |y i| - w j * |y j|))]
    --> hij : ¬j ≤ i  ⊢ 0 * (A i j - M i j) ≤ …
    · rw [zero_mul]
      --> ⊢ 0 ≤ (|M (max i j) (min i j) - A (max i j) (min i j)| * (w i / w j) * y i ^ 2 + |M (max i j) (min i j) - A (max i j) (min i j)| * (w j / w i) * y j ^ 2) / 2
      positivity
  have total := sum_le_sum fun i hi => sum_le_sum fun j hj =>
    entry i (mem_range.1 hi) j (mem_range.1 hj)
  --> total : ∑ i ∈ range n, ∑ i_1 ∈ range n, (if i_1 ≤ i then y i * y i_1 else 0) * (A i i_1 - M i i_1) ≤ ∑ i ∈ range n, ∑ i_1 ∈ range n, (cost i i_1 + cost i_1 i) / 2
  have rows : ∑ i ∈ range n, slack i * y i ^ 2 = ∑ i ∈ range n, ∑ j ∈ range n, cost i j :=
    sum_congr rfl fun i hi => by rw [paid i (mem_range.1 hi), sum_mul]
  simp only [mul_sub, sum_sub_distrib, ← sum_div, sum_add_distrib] at total
  --> total : ∑ x ∈ range n, ∑ x_1 ∈ range n, (if x_1 ≤ x then y x * y x_1 else 0) * A x x_1 - ∑ x ∈ range n, ∑ x_1 ∈ range n, (if x_1 ≤ x then y x * y x_1 else 0) * M x x_1 ≤ (∑ x ∈ range n, ∑ x_1 ∈ range n, cost x x_1 + ∑ x ∈ range n, ∑ x_1 ∈ range n, cost x_1 x) / 2
  simp only [Pi.zero_apply, zero_mul, sum_const_zero]
  --> ⊢ 0 ≤ ∑ i ∈ range n, ∑ j ∈ range n, (if j ≤ i then y i * y j else 0) * M i j
  linarith [h y, sum_comm (s := range n) (t := range n) (f := cost)]

/-- A matrix may be folded onto its lower triangle, and its rows and columns rescaled. -/
theorem TriangleAbove.psd_of_folded (h : TriangleAbove n 0 A) (g : ℕ → ℝ)
    (eq : ∀ i < n, ∀ j ≤ i, g i * g j * A i j = M i j + if j < i then M j i else 0) : psd n M := by
  intro y
  let upper (i j) := if i < j then y i * M i j * y j else 0
  calc 0 ≤ ∑ i ∈ range n, ∑ j ∈ range n, (y i * M i j * y j + (upper j i - upper i j)) := by
        refine (h (y * g)).trans_eq (sum_congr rfl fun i hi => sum_congr rfl fun j _ => ?_)
        --> i : ℕ;  hi : i ∈ range n;  j : ℕ;  x✝ : j ∈ range n
        --> ⊢ (y * g) i * (fun i j => if j ≤ i then A i j - if i = j then 0 i else 0 else 0) i j * (y * g) j = y i * M i j * y j + (upper j i - upper i j)
        have := eq i (mem_range.1 hi) j
        --> this : j ≤ i → g i * g j * A i j = M i j + if j < i then M j i else 0
        simp only [upper, Pi.mul_apply, Pi.zero_apply]
        --> ⊢ (y i * g i * if j ≤ i then A i j - if i = j then 0 else 0 else 0) * (y j * g j) = y i * M i j * y j + ((if j < i then y j * M j i * y i else 0) - if i < j then y i * M i j * y j else 0)
        grind only
    _ = _ := by
        simp only [sum_add_distrib, sum_sub_distrib, sum_comm (f := upper), sub_self, add_zero]

end Jellium

end Multipole.Triangle

/-! # Part 10. Reading the lower bound's certificate

From here on, the sections refer to `numerics.py`, and are best read beside it. Lean sees its
functions under the same names, as the checker prints them. A structure named `…Facts`
lists the assertions of one of its parts, and the theorems say what those mean. A first reading can
skip to the last theorem of each section.
-/

section Radial.BellsFacts

/-! # What the numerical test for sums of bells proves

The checker's tables are the enclosures of `Radial.Bell`. Every `x ≥ 0` lies on one of its pieces,
or in its tail. -/

open Finset Real Numerics

namespace Jellium

/-- The assertions of the test for sums of bells. -/
structure BellsFacts : Prop where
  fits : ∀ f < bells_count, ∀ j < bells_terms,
    0 ≤ bells_rate f j ∧ ∀ m < bells_length, bells_power f j m < bells_degree
  knots : ∀ f < bells_count,
    bells_knot f 0 = 0 ∧ 0 < bells_end f ∧ ∀ i < bells_pieces, 0 ≤ bells_knot f i
  pieces : ∀ f < bells_count, ∀ i < bells_pieces, ∀ l < bells_size + 1,
    bells_error f i * bells_choose bells_size l ≤
      ∑ k ∈ range bells_size, bells_taylor f i k * bells_choose (bells_size - k) l
  decay : ∀ f < bells_count, ∀ j < bells_terms, ∀ m < bells_length, bells_kind f j = 0 ∧
    bells_power f j m ≤ 2 * (bells_rate f j ^ 2 - bells_decay f) * bells_end f ^ 2 ∨
      0 ≤ bells_coeff f j m
  tail : ∀ f < bells_count, 0 ≤ ∑ j ∈ range bells_terms, ∑ m ∈ range bells_length,
    (if bells_kind f j = 0 ∧ bells_rate f j ^ 2 < bells_decay f then bells_coeff f j m
      else min (bells_coeff f j m) 0) *
      bells_end f ^ bells_power f j m * exp (-(bells_rate f j * bells_end f) ^ 2)

namespace BellsFacts

/-- The functions that are tested. -/
noncomputable def function (f : ℕ) : BellSum :=
  ⟨bells_terms, bells_length, bells_kind f, bells_rate f, bells_power f, bells_coeff f⟩

theorem gauss_eq (f i j k : ℕ) : bells_gauss f i j k =
    gaussSeries (bells_rate f j * bells_knot f i) (bells_rate f j * bells_step f i) k := by
  induction k using Nat.strong_induction_on with | _ k ih =>
  --> ih : ∀ m < k, bells_gauss f i j m = gaussSeries (bells_rate f j * bells_knot f i) (bells_rate f j * bells_step f i) m
  rw [bells_gauss, gaussSeries]
  exact ite_congr rfl (fun _ => rfl) fun _ => by rw [ih (k - 1) (by omega), ih (k - 2) (by omega)]

/-- Every tested function is nonnegative on `[0, ∞)`. -/
theorem nonneg (h : BellsFacts) {f : ℕ} (hf : f < bells_count) (x : ℝ) (hx : 0 ≤ x) :
    0 ≤ (function f).eval x := by
  obtain ⟨first, last, knots⟩ := h.knots f hf
  --> first : bells_knot f 0 = 0;  last : 0 < bells_end f;  knots : ∀ i < bells_pieces, 0 ≤ bells_knot f i
  rcases le_or_gt (bells_end f) x with far | near
  --> far : bells_end f ≤ x
  · exact (function f).nonneg_tail last far (h.decay f hf) (h.tail f hf)
  --> near : x < bells_end f
  obtain ⟨i, hi, step, u, hu, rfl⟩ := exists_knot_piece (first.trans_le hx) near
  --> i : ℕ;  hi : i < bells_pieces;  step : 0 ≤ bells_knot f (i + 1) - bells_knot f i;  u : ℝ
  --> hu : u ∈ Set.Icc 0 1;  hx : 0 ≤ bells_knot f i + (bells_knot f (i + 1) - bells_knot f i) * u
  --> near : bells_knot f i + (bells_knot f (i + 1) - bells_knot f i) * u < bells_end f
  --> ⊢ 0 ≤ (function f).eval (bells_knot f i + (bells_knot f (i + 1) - bells_knot f i) * u)
  have test := h.pieces f hf i hi
  --> test : ∀ l < bells_size + 1, bells_error f i * bells_choose bells_size l ≤ ∑ k ∈ range bells_size, bells_taylor f i k * bells_choose (bells_size - k) l
  simp only [bells_error, bells_remainder, bells_taylor, bells_series, gauss_eq] at test
  exact ((function f).encloses (h.fits f hf) bells_order (knots i hi) step).nonneg test hu

end BellsFacts

end Jellium

end Radial.BellsFacts

section Radial.SplitFacts

/-! # Lower bounds from a certified split of the Coulomb kernel

The data describe a split of `Radial.Split`. The test for sums of bells shows that the spectrum of
its long-range part is nonnegative, and that its short-range part exceeds the floor. -/

open Numerics

namespace Jellium

/-- The assertions about the split of the Coulomb kernel. -/
structure SplitFacts : Prop where
  dim : split_dim = 2 ∨ split_dim = 3
  alpha_pos : 0 < split_alpha
  length_pos : 0 < split_length
  width_pos : ∀ j < split_terms, 0 < split_width j
  floor_rate : ∀ m < split_floor_terms, 0 ≤ split_floor_rate m

namespace SplitFacts

/-- The split that the data describe. -/
noncomputable def split (h : SplitFacts) : GaussianSplit :=
  ⟨split_alpha, split_terms, split_length, split_width, split_coeff, h.alpha_pos, h.length_pos,
    h.width_pos⟩

theorem laguerre_eq (m l : ℕ) : split_laguerre m l = laguerreCoeff split_dim m l := by
  induction m generalizing l <;> rw [split_laguerre] <;> simp [laguerreCoeff, *]

theorem dual_eq (h : SplitFacts) (j l : ℕ) : split_dual j l = h.split.dual split_dim j l := by
  simp only [split_dual, laguerre_eq]
  --> ⊢ (√Real.pi / split_width j) ^ split_dim * ∑ x ∈ Finset.range split_length, split_coeff j x * laguerreCoeff split_dim x l = h.split.dual split_dim j l
  rfl

theorem function_eq (h : SplitFacts) : BellsFacts.function 0 =
      (h.split.shortBells split_dim).subFloor split_floor_terms split_floor_rate split_floor_coeff ∧
    BellsFacts.function 1 =
      (h.split.spectrumBells split_dim).subFloor split_floor_terms split_floor_rate 0 := by
  constructor <;> refine congrArg (BellSum.mk _ _ _ _ _) (funext₂ fun j m => ?_) <;>
    simp +contextual [bells_coeff, split_bells, split_bell_coeff, split_bell_rate, h.dual_eq, split,
      split_rate, GaussianSplit.rate, GaussianSplit.shortBells, GaussianSplit.spectrumBells]

/-- The sum of Gaussians that the short-range part exceeds. -/
noncomputable def floor (d : ℕ) (r : Point d) : ℝ :=
  gaussianFloor split_floor_terms split_floor_rate split_floor_coeff ‖r‖

theorem isCoulombSplit (h : SplitFacts) (bells : BellsFacts) :
    IsCoulombSplit (h.split.long split_dim) (h.split.short split_dim) :=
  h.split.isCoulombSplit_of_bells h.dim fun k hk => by
    --> ⊢ 0 ≤ (h.split.spectrumBells split_dim).eval k
    have := bells.nonneg (f := 1) one_lt_two k hk
    --> this : 0 ≤ (BellsFacts.function 1).eval k
    rw [h.function_eq.2, BellSum.eval_subFloor (by exact h.length_pos) h.floor_rate] at this
    --> this : 0 ≤ (h.split.spectrumBells split_dim).eval k - gaussianFloor split_floor_terms split_floor_rate 0 k * k
    simpa [gaussianFloor] using this

theorem floor_le (h : SplitFacts) (bells : BellsFacts) (r : Point split_dim) (hr : r ≠ 0) :
    floor split_dim r ≤ h.split.short split_dim r := by
  have := bells.nonneg (f := 0) two_pos _ (norm_nonneg r)
  --> this : 0 ≤ (BellsFacts.function 0).eval ‖r‖
  rw [h.function_eq.1, BellSum.eval_subFloor (by exact h.length_pos) h.floor_rate] at this
  --> this : 0 ≤ (h.split.shortBells split_dim).eval ‖r‖ - gaussianFloor split_floor_terms split_floor_rate split_floor_coeff ‖r‖ * ‖r‖
  rwa [h.split.short_eq hr, le_div_iff₀ (norm_pos_iff.2 hr), ← sub_nonneg]

/-- The lower bound that the certificate proves, given the stability of its floor. -/
theorem energyAtLeast_of_stable (h : SplitFacts) (bells : BellsFacts) {d : ℕ} (hd : split_dim = d)
    {e : Fin d → Point d} (he : 0 < cellVolume e) {P R μ b : ℝ} (hP : 0 ≤ P)
    (stable : IsStable (floor d) P R μ) (up : ℕ → ℕ)
    (hb : b < μ - P * cellVolume e + split_bound (cellVolume e)) : EnergyAtLeast e up b := by
  subst hd
  --> e : Fin split_dim → Point split_dim;  stable : IsStable (floor split_dim) P R μ
  have hd : 2 ≤ split_dim := by have := h.dim; /-> this : split_dim = 2 ∨ split_dim = 3 -/ omega
  have : NeZero split_dim := ⟨by omega⟩
  have coulomb := h.isCoulombSplit bells
  --> coulomb : IsCoulombSplit (h.split.long split_dim) (h.split.short split_dim)
  have : Continuous (floor split_dim) := by unfold floor gaussianFloor; /-> ⊢ Continuous fun r => ∑ m ∈ Finset.range split_floor_terms, split_floor_coeff m * Real.exp (-split_floor_rate m * ‖r‖ ^ 2) -/ fun_prop
  refine coulomb.energyAtLeast hd he hP
    (stable.mono this.locallyIntegrable coulomb.integrable.locallyIntegrable (h.floor_le bells))
    up ?_
  --> ⊢ b < μ - splitCost (cellVolume e) (h.split.long split_dim) (h.split.short split_dim) P
  simp only [split_bound, split_origin, split_integral, h.dual_eq, laguerre_eq] at hb
  --> hb : b < μ - P * cellVolume e + -((2 / √Real.pi * split_alpha + ∑ x ∈ Finset.range split_terms, h.split.dual split_dim x 0) / 2 + (2 / ↑(split_dim - 1) * (√Real.pi / split_alpha) ^ (split_dim - 1) - ∑ x ∈ Finset.range split_terms, (√Real.pi / split_rate x) ^ split_dim * ∑ x_1 ∈ Finset.range split_length, h.split.dual split_dim x x_1 * laguerreCoeff split_dim x_1 0) / (2 * cellVolume e))
  rwa [splitCost, add_assoc, ← sub_sub, h.split.long_zero, h.split.integral_short hd]

/-- **The classical linear-programming bound**, in which the floor is zero. -/
theorem energyAtLeast (h : SplitFacts) (bells : BellsFacts) (none : split_floor_terms = 0) {d : ℕ}
    (hd : split_dim = d) {e : Fin d → Point d} (he : 0 < cellVolume e) (up : ℕ → ℕ) {b : ℝ}
    (hb : b < split_bound (cellVolume e)) : EnergyAtLeast e up b := by
  have zero : floor d = 0 := funext fun r => by simp [floor, gaussianFloor, none]
  exact h.energyAtLeast_of_stable bells hd he (R := 0) (μ := 0) le_rfl (zero ▸ isStable_zero) up
    (by simpa)

end SplitFacts

end Jellium

end Radial.SplitFacts

section Multipole.FormsFacts

/-! # What the numerical test for forms of multipoles proves

We climb the certificate's tree from its leaves. Each level restores one of the variables `t₂`, `t₁`
and `r`, and at the root we have the matrix of a sector. -/

open Finset Real Numerics

namespace Jellium

open Multipole

/-- The assertions of the test for forms of multipoles. -/
structure FormsFacts : Prop where
  tasks : 2 ≤ form_dim ∧ forms_nodes 0 = form_count * forms_sectors
  rows : ∀ s < forms_nodes 0, (∀ i < forms_rows s, forms_row s i < form_size (forms_form s)) ∧
    ∀ j < form_size (forms_form s), form_rank (forms_form s) j ≤ 2 ∧
      ((∑ i ∈ range (forms_rows s), if forms_row s i = j then 1 else 0) = 1 ∨
        form_rank (forms_form s) j < s % forms_sectors)
  terms : ∀ s < forms_nodes 0, ∀ i < forms_rows s, ∀ j < i + 1, ∀ k < forms_run s (forms_cell i j),
    let y := forms_term s i j k
    forms_owner y 0 = s ∧ forms_owner y 1 = i ∧ forms_owner y 2 = j ∧ forms_shape y < forms_shapes ∧
      forms_gaussian s (forms_shape y) 1 = forms_guard s i ∧
      forms_gaussian s (forms_shape y) 2 = forms_guard s j ∧
      forms_code s y < form_rates (forms_form s) * 11
  listed : ∀ s < forms_nodes 0, ∀ i < forms_rows s, ∀ j < i + 1,
    ∀ c < form_rates (forms_form s) * 11, (∑ k ∈ range (forms_run s (forms_cell i j)),
      if forms_code s (forms_term s i j k) = c then 1 else 0) = 1 ∨
      ∀ a < forms_degree s 0, ∀ b < forms_degree s 1, forms_folded s i j (c / 11) (c % 11) a b = 0
  ends : ∀ s < forms_nodes 0, forms_radius (forms_first 0 s) = 0 ∧ 0 < forms_radius (forms_last s) ∧
    ∀ w < forms_shapes, forms_power s w < 11 ∧
      forms_power s w ≤ 2 * forms_excess s w * forms_radius (forms_last s) ^ 2
  pieces : ∀ v < forms_nodes 1,
    0 ≤ forms_radius v ∧ ∀ i < forms_rows (forms_parent 1 v), 0 < forms_scale v i
  tree : ∀ l < 4, ∀ v < forms_nodes l, 0 < forms_children l v ∧ ∀ k < forms_children l v,
    forms_first l v + k < forms_nodes (l + 1) ∧ forms_parent (l + 1) (forms_first l v + k) = v
  knots : ∀ l < 3, ∀ v < forms_nodes (l + 1),
    IsKnots (forms_knot (l + 1) v) (forms_length (l + 1) v) (forms_children (l + 1) v)
  leaves : ∀ v < forms_nodes 4, TriangleAbove (forms_rows (forms_task 4 v))
    (forms_slack (forms_piece 4 v)) fun i j => forms_leaf v (forms_cell i j)

namespace FormsFacts

variable {s v : ℕ} {r t₁ t₂ : ℝ}

/-! ## Control points -/

/-- The triangle with the cells `M` exceeds the errors of the piece that node `v` belongs to. -/
def Holds (l v : ℕ) (M : ℕ → ℝ) : Prop :=
  TriangleAbove (forms_rows (forms_task l v)) (forms_slack (forms_piece l v))
    fun i j => M (forms_cell i j)

theorem Holds.congr {l : ℕ} {M M' : ℕ → ℝ} (h : Holds l v M) (eq : ∀ z, M z = M' z) :
    Holds l v M' :=
  funext eq ▸ h

theorem piece_one (v : ℕ) : forms_piece 1 v = v := by rw [forms_piece, ite_eq_left le_rfl]

theorem piece_succ (l v : ℕ) :
    forms_piece (l + 2) v = forms_piece (l + 1) (forms_parent (l + 2) v) := by
  rw [forms_piece, ite_eq_right (by omega)]
  --> ⊢ forms_piece (l + 2 - 1) (forms_parent (l + 2) v) = forms_piece (l + 1) (forms_parent (l + 2) v)
  rfl

theorem weight_eq {l k : ℕ} (parent : forms_parent (l + 1) (forms_first l v + k) = v) (a : ℕ) :
    forms_weight l (forms_first l v + k) a =
      controlWeight (forms_knot l v) (forms_length l v) k a := by
  have window : forms_window l (forms_first l v + k) = fun m => forms_knot l v (k - m) := by
    ext m
    --> m : ℕ  ⊢ forms_window l (forms_first l v + k) m = forms_knot l v (k - m)
    simp [forms_window, parent]
  simp only [forms_weight, parent, controlWeight, ← window]
  --> ⊢ (if l = 1 then forms_symmetric_r (forms_first l v + k) (forms_length l v - 1) a else forms_symmetric l (forms_first l v + k) (forms_length l v - 1) a) / ↑((forms_length l v - 1).choose a) = (knotPolynomial (forms_window l (forms_first l v + k)) (forms_length l v - 1)).coeff a / ↑((forms_length l v - 1).choose a)
  split_ifs with one
  --> one : l = 1  ⊢ … / ↑((forms_length l v - 1).choose a) = …
  · rw [one, eq_coeff_knotPolynomial (forms_symmetric_r.eq_1 _)]
  --> one : ¬l = 1  ⊢ … / ↑((forms_length l v - 1).choose a) = …
  · rw [eq_coeff_knotPolynomial (forms_symmetric.eq_1 _ _)]

/-- One step up the tree. -/
theorem holds_of_children (h : FormsFacts) {l : ℕ} (hl : l < 3) (hv : v < forms_nodes (l + 1))
    {c : ℕ → ℕ → ℝ} {t : ℝ} (ht : t ∈ Set.Icc 0 1)
    (children : ∀ w < forms_nodes (l + 2), forms_parent (l + 2) w = v → Holds (l + 2) w fun z =>
      ∑ a ∈ range (forms_length (l + 1) v), c z a * forms_weight (l + 1) w a) :
    Holds (l + 1) v fun z => ∑ a ∈ range (forms_length (l + 1) v), c z a * t ^ a := by
  obtain ⟨pos, tree⟩ := h.tree (l + 1) (by omega) v hv
  --> pos : 0 < forms_children (l + 1) v
  --> tree : ∀ k < forms_children (l + 1) v, forms_first (l + 1) v + k < forms_nodes (l + 1 + 1) ∧ forms_parent (l + 1 + 1) (forms_first (l + 1) v + k) = v
  refine (h.knots l hl v hv).triangleAbove pos ht fun k hk => ?_
  --> k : ℕ;  hk : k < forms_children (l + 1) v
  --> ⊢ TriangleAbove (forms_rows (forms_task (l + 1) v)) (forms_slack (forms_piece (l + 1) v)) fun i j => ∑ a ∈ range (forms_length (l + 1) v), c (forms_cell i j) a * controlWeight (forms_knot (l + 1) v) (forms_length (l + 1) v) k a
  obtain ⟨lt, parent⟩ := tree k hk
  --> lt : forms_first (l + 1) v + k < forms_nodes (l + 1 + 1)
  --> parent : forms_parent (l + 1 + 1) (forms_first (l + 1) v + k) = v
  simpa only [Holds, forms_task, piece_succ, parent, weight_eq parent] using children _ lt parent

theorem holds_line (h : FormsFacts) (hv : v < forms_nodes 3) (h₂ : t₂ ∈ Set.Icc 0 1) :
    Holds 3 v fun z => ∑ b ∈ range (forms_degree (forms_task 3 v) 1), forms_line v z b * t₂ ^ b :=
  h.holds_of_children (l := 2) (by omega) hv h₂ fun w hw parent => parent ▸ h.leaves w hw

/-- The polynomial in `t₁` and `t₂` with the flattened coefficients `c`, in task `s`. -/
noncomputable def poly (s : ℕ) (t₁ t₂ : ℝ) (c : ℕ → ℝ) : ℝ :=
  bivariate (forms_degree s 0) (forms_degree s 1) t₁ t₂ fun a b => c (a * forms_degree s 1 + b)

theorem holds_plane (h : FormsFacts) (hv : v < forms_nodes 2) (h₁ : t₁ ∈ Set.Icc 0 1)
    (h₂ : t₂ ∈ Set.Icc 0 1) : Holds 2 v fun z => poly (forms_task 2 v) t₁ t₂ (forms_plane v z) := by
  refine h.holds_of_children (l := 1) (by omega) hv h₁ fun w hw parent =>
    (h.holds_line hw h₂).congr fun z => ?_
  --> w : ℕ;  hw : w < forms_nodes (1 + 2);  parent : forms_parent (1 + 2) w = v;  z : ℕ
  --> ⊢ ∑ b ∈ range (forms_degree (forms_task 3 w) 1), forms_line w z b * t₂ ^ b = ∑ a ∈ range (forms_length (1 + 1) v), (∑ b ∈ range (forms_degree (forms_task 2 v) 1), (fun a b => forms_plane v z (a * forms_degree (forms_task 2 v) 1 + b)) a b * t₂ ^ b) * forms_weight (1 + 1) w a
  have task : forms_task 3 w = forms_task 2 v := by rw [forms_task, piece_succ, parent, forms_task]
  simp only [forms_line, task, parent, sum_mul]
  --> ⊢ ∑ x ∈ …, (if x < forms_degree (forms_task 2 v) 1 then ∑ x_1 ∈ range (forms_degree (forms_task 2 v) 0), forms_plane v z (x_1 * forms_degree (forms_task 2 v) 1 + x) * forms_weight_t1 w x_1 else 0) * t₂ ^ x = ∑ x ∈ range (forms_length (1 + 1) v), ∑ i ∈ range (forms_degree (forms_task 2 v) 1), forms_plane v z (x * forms_degree (forms_task 2 v) 1 + i) * t₂ ^ i * forms_weight (1 + 1) w x
  rw [sum_comm]
  --> ⊢ … = ∑ y ∈ …, ∑ x ∈ range (forms_length (1 + 1) v), forms_plane v z (x * forms_degree (forms_task 2 v) 1 + y) * t₂ ^ y * forms_weight (1 + 1) w x
  refine sum_congr rfl fun b hb => ?_
  --> b : ℕ;  hb : b ∈ range (forms_degree (forms_task 2 v) 1)
  --> ⊢ (if b < forms_degree (forms_task 2 v) 1 then ∑ x ∈ …, forms_plane v z (x * forms_degree (forms_task 2 v) 1 + b) * forms_weight_t1 w x else 0) * t₂ ^ b = ∑ x ∈ range (forms_length (1 + 1) v), forms_plane v z (x * forms_degree (forms_task 2 v) 1 + b) * t₂ ^ b * forms_weight (1 + 1) w x
  rw [ite_eq_left (mem_range.1 hb), sum_mul]
  --> ⊢ ∑ i ∈ …, forms_plane v z (i * forms_degree (forms_task 2 v) 1 + b) * forms_weight_t1 w i * t₂ ^ b = …
  exact sum_congr rfl fun a _ => mul_right_comm ..

/-- Cell `z` of the matrix of task `s`, if the shapes have the values `g`. -/
noncomputable def cell (s : ℕ) (t₁ t₂ : ℝ) (g : ℕ → ℝ) (z : ℕ) : ℝ :=
  ∑ k ∈ range (forms_run s z),
    poly s t₁ t₂ (forms_coeff (forms_start s z + k)) * g (forms_shape (forms_start s z + k))

theorem holds_piece (h : FormsFacts) (hv : v < forms_nodes 1) (h₁ : t₁ ∈ Set.Icc 0 1)
    (h₂ : t₂ ∈ Set.Icc 0 1) {u : ℝ} (hu : u ∈ Set.Icc 0 1) :
    Holds 1 v <| cell (forms_parent 1 v) t₁ t₂ fun w =>
      ∑ k ∈ range (forms_order + 1), forms_series v w k * u ^ k := by
  have linear (s) (p : ℕ → ℝ) (z) :
      ∑ k ∈ range (forms_order + 1), cell s t₁ t₂ (forms_series v · k) z * p k =
        cell s t₁ t₂ (fun w => ∑ k ∈ range (forms_order + 1), forms_series v w k * p k) z := by
    simp only [cell, sum_mul, mul_sum, mul_assoc]
    --> ⊢ ∑ x ∈ range (forms_order + 1), ∑ x_1 ∈ range (forms_run s z), poly s t₁ t₂ (forms_coeff (forms_start s z + x_1)) * (forms_series v (forms_shape (forms_start s z + x_1)) x * p x) = ∑ x ∈ range (forms_run s z), ∑ i ∈ range (forms_order + 1), poly s t₁ t₂ (forms_coeff (forms_start s z + x)) * (forms_series v (forms_shape (forms_start s z + x)) i * p i)
    exact sum_comm
  refine Holds.congr ?_ (linear _ _)
  --> ⊢ Holds 1 v fun z => ∑ k ∈ range (forms_order + 1), cell (forms_parent 1 v) t₁ t₂ (fun x => forms_series v x k) z * u ^ k
  refine h.holds_of_children (l := 0) (by omega) hv hu fun w hw parent =>
    (h.holds_plane hw h₁ h₂).congr fun z => .trans ?_ (linear ..).symm
  --> w : ℕ;  hw : w < forms_nodes (0 + 2);  parent : forms_parent (0 + 2) w = v;  z : ℕ
  --> ⊢ poly (forms_task 2 w) t₁ t₂ (forms_plane w z) = cell (forms_parent 1 v) t₁ t₂ (fun w_1 => ∑ k ∈ range (forms_order + 1), forms_series v w_1 k * forms_weight (0 + 1) w k) z
  simp only [poly, forms_plane, forms_radial, forms_task, piece_succ, parent]
  rw [piece_one]
  --> ⊢ (bivariate (forms_degree (forms_parent 1 v) 0) (forms_degree (forms_parent 1 v) 1) t₁ t₂ fun a b => ∑ x ∈ range (forms_run (forms_parent 1 v) z), forms_coeff (forms_start (forms_parent 1 v) z + x) (a * forms_degree (forms_parent 1 v) 1 + b) * ∑ x_1 ∈ range (forms_order + 1), forms_series v (forms_shape (forms_start (forms_parent 1 v) z + x)) x_1 * forms_weight_r w x_1) = …
  exact bivariate_sum_mul ..

/-! ## Pieces -/

/-- The value of shape `w` at the distance `r`. -/
noncomputable def shape (s : ℕ) (r : ℝ) (w : ℕ) : ℝ :=
  r ^ forms_power s w * exp (-forms_excess s w * r ^ 2)

theorem gauss_eq (v w k : ℕ) : forms_gauss v w k =
    gaussSeries (forms_root (forms_parent 1 v) w * forms_radius v)
      (forms_root (forms_parent 1 v) w * forms_step v) k := by
  induction k using Nat.strong_induction_on with | _ k ih =>
  --> ih : ∀ m < k, forms_gauss v w m = gaussSeries (forms_root (forms_parent 1 v) w * forms_radius v) (forms_root (forms_parent 1 v) w * forms_step v) m
  rw [forms_gauss, gaussSeries]
  exact ite_congr rfl (fun _ => rfl) fun _ => by rw [ih (k - 1) (by omega), ih (k - 2) (by omega)]

theorem exists_piece (h : FormsFacts) (hs : s < forms_nodes 0) (hr : 0 ≤ r) :
    ∃ v < forms_nodes 1, forms_parent 1 v = s ∧ ∃ u ∈ Set.Icc (0 : ℝ) 1, ∀ w < forms_shapes,
      |shape s r w - ∑ k ∈ range (forms_order + 1), forms_series v w k * u ^ k| ≤
        forms_remainder v w := by
  obtain ⟨first, last, decay⟩ := h.ends s hs
  --> first : forms_radius (forms_first 0 s) = 0;  last : 0 < forms_radius (forms_last s)
  --> decay : ∀ w < forms_shapes, forms_power s w < 11 ∧ ↑(forms_power s w) ≤ 2 * forms_excess s w * forms_radius (forms_last s) ^ 2
  obtain ⟨pos, tree⟩ := h.tree 0 (by omega) s hs
  --> pos : 0 < forms_children 0 s
  --> tree : ∀ k < forms_children 0 s, forms_first 0 s + k < forms_nodes (0 + 1) ∧ forms_parent (0 + 1) (forms_first 0 s + k) = s
  rcases le_or_gt (forms_radius (forms_last s)) r with far | near
  --> far : forms_radius (forms_last s) ≤ r
  · obtain ⟨lt, parent : forms_parent 1 (forms_last s) = s⟩ := tree _ (Nat.sub_one_lt_of_lt pos)
    --> lt : forms_first 0 s + (forms_children 0 s - 1) < forms_nodes (0 + 1)
    --> parent : forms_parent 1 (forms_last s) = s
    refine ⟨forms_last s, lt, parent, 0, by simp, fun w hw => ?_⟩
    --> w : ℕ;  hw : w < forms_shapes
    --> ⊢ |shape s r w - ∑ k ∈ range (forms_order + 1), forms_series (forms_last s) w k * 0 ^ k| ≤ forms_remainder (forms_last s) w
    simpa [forms_series, forms_remainder, parent, sum_range_succ', shape] using
      abs_shape_sub_le last far (decay w hw).2
  --> near : r < forms_radius (forms_last s)
  obtain ⟨i, hi, step, u, hu, rfl⟩ := exists_knot_piece
    (knot := fun i => forms_radius (forms_first 0 s + i)) (first.trans_le hr) near
  --> i : ℕ;  hi : i < forms_children 0 s - 1
  --> step : 0 ≤ forms_radius (forms_first 0 s + (i + 1)) - forms_radius (forms_first 0 s + i);  u : ℝ
  --> hu : u ∈ Set.Icc 0 1
  --> hr : 0 ≤ forms_radius (forms_first 0 s + i) + (forms_radius (forms_first 0 s + (i + 1)) - forms_radius (forms_first 0 s + i)) * u
  --> near : forms_radius (forms_first 0 s + i) + (forms_radius (forms_first 0 s + (i + 1)) - forms_radius (forms_first 0 s + i)) * u < forms_radius (forms_last s)
  --> ⊢ ∃ v < forms_nodes 1, forms_parent 1 v = s ∧ ∃ u_1 ∈ Set.Icc 0 1, ∀ w < forms_shapes, |shape s (forms_radius (forms_first 0 s + i) + (forms_radius (forms_first 0 s + (i + 1)) - forms_radius (forms_first 0 s + i)) * u) w - ∑ k ∈ range (forms_order + 1), forms_series v w k * u_1 ^ k| ≤ forms_remainder v w
  obtain ⟨lt, parent⟩ := tree i (by omega)
  --> lt : forms_first 0 s + i < forms_nodes (0 + 1)
  --> parent : forms_parent (0 + 1) (forms_first 0 s + i) = s
  refine ⟨_, lt, parent, u, hu, fun w hw => ?_⟩
  --> w : ℕ;  hw : w < forms_shapes
  --> ⊢ |… - ∑ k ∈ range (forms_order + 1), forms_series (forms_first 0 s + i) w k * u ^ k| ≤ forms_remainder (forms_first 0 s + i) w
  have finite : forms_first 0 s + i ≠ forms_last s := by simpa [forms_last] using hi.ne
  have excess := nonneg_of_mul_nonneg_left ((Nat.cast_nonneg _).trans (decay w hw).2)
    (pow_pos last 2)
  --> excess : 0 ≤ 2 * forms_excess s w
  simp only [forms_series, forms_remainder, forms_product, gauss_eq, parent, ite_eq_right finite]
  exact encloses_shapeSeries (a := forms_excess s w) _ _ (by linarith) (h.pieces _ lt).1 step u hu

theorem triangleAbove_cell (h : FormsFacts) (hs : s < forms_nodes 0) (hr : 0 ≤ r)
    (h₁ : t₁ ∈ Set.Icc 0 1) (h₂ : t₂ ∈ Set.Icc 0 1) :
    TriangleAbove (forms_rows s) 0 fun i j => cell s t₁ t₂ (shape s r) (forms_cell i j) := by
  obtain ⟨v, hv, rfl, u, hu, near⟩ := h.exists_piece hs hr
  --> v : ℕ;  hv : v < forms_nodes 1;  hs : forms_parent 1 v < forms_nodes 0;  u : ℝ;  hu : u ∈ Set.Icc 0 1
  --> near : ∀ w < forms_shapes, |shape (forms_parent 1 v) r w - ∑ k ∈ range (forms_order + 1), forms_series v w k * u ^ k| ≤ forms_remainder v w
  --> ⊢ TriangleAbove (forms_rows (forms_parent 1 v)) 0 fun i j => cell (forms_parent 1 v) t₁ t₂ (shape (forms_parent 1 v) r) (forms_cell i j)
  have := h.holds_piece hv h₁ h₂ hu
  --> this : Holds 1 v (cell (forms_parent 1 v) t₁ t₂ fun w => ∑ k ∈ range (forms_order + 1), forms_series v w k * u ^ k)
  rw [Holds, forms_task, piece_one] at this
  --> this : TriangleAbove (forms_rows (forms_parent 1 v)) (forms_slack v) fun i j => cell (forms_parent 1 v) t₁ t₂ (fun w => …) (forms_cell i j)
  refine this.of_near (E := forms_error v) (fun i hi j hj => ?_) (h.pieces v hv).2
    fun i hi => ite_eq_left hi
  --> i : ℕ;  hi : i < forms_rows (forms_parent 1 v);  j : ℕ;  hj : j ≤ i
  --> ⊢ |… - cell (forms_parent 1 v) t₁ t₂ (fun w => ∑ k ∈ range (forms_order + 1), forms_series v w k * u ^ k) (forms_cell i j)| ≤ forms_error v i j
  rw [cell, cell, ← sum_sub_distrib]
  refine (abs_sum_le_sum_abs _ _).trans (sum_le_sum fun k hk => ?_)
  --> k : ℕ;  hk : k ∈ range (forms_run (forms_parent 1 v) (forms_cell i j))  ⊢ (long)
  obtain ⟨task, -, -, lt, -⟩ := h.terms _ hs i hi j (by omega) k (mem_range.1 hk)
  --> task : forms_owner (forms_term (forms_parent 1 v) i j k) 0 = forms_parent 1 v
  --> lt : forms_shape (forms_term (forms_parent 1 v) i j k) < forms_shapes  ⊢ (long)
  simp only [← mul_sub, abs_mul, forms_norm, task]
  exact mul_le_mul (abs_bivariate_le h₁ h₂) (near _ lt) (abs_nonneg _) (by positivity)

/-! ## Sectors -/

/-- The function whose coefficient of Gaussian `m` times `r ^ e * t₁ ^ a * t₂ ^ b` is
`c m e a b`. -/
noncomputable def expand (s : ℕ) (r t₁ t₂ : ℝ) (c : ℕ → ℕ → ℕ → ℕ → ℝ) : ℝ :=
  ∑ m ∈ range (form_rates (forms_form s)), ∑ e ∈ range 11,
    bivariate (forms_degree s 0) (forms_degree s 1) t₁ t₂ (c m e) * r ^ e *
      exp (-form_rate (forms_form s) m * r ^ 2)

theorem excess_eq (s w : ℕ) : forms_excess s w = form_rate (forms_form s) (forms_gaussian s w 0) -
    (form_rate (forms_form s) (forms_gaussian s w 1) +
      form_rate (forms_form s) (forms_gaussian s w 2)) / 2 :=
  ite_eq_right_iff.2 fun h => by simp [h]

/-- The square root of the guard of row `i`. -/
noncomputable def guard (s : ℕ) (r : ℝ) (i : ℕ) : ℝ :=
  exp (-form_rate (forms_form s) (forms_guard s i) / 2 * r ^ 2)

theorem cell_eq (h : FormsFacts) (hs : s < forms_nodes 0) {i j : ℕ} (hi : i < forms_rows s)
    (hj : j < i + 1) : guard s r i * guard s r j * cell s t₁ t₂ (shape s r) (forms_cell i j) =
      expand s r t₁ t₂ (forms_folded s i j) := by
  have terms := h.terms s hs i hi j hj
  --> terms : ∀ k < forms_run s (forms_cell i j), let y := forms_term s i j k; forms_owner y 0 = s ∧ forms_owner y 1 = i ∧ forms_owner y 2 = j ∧ forms_shape y < forms_shapes ∧ forms_gaussian s (forms_shape y) 1 = forms_guard s i ∧ forms_gaussian s (forms_shape y) 2 = forms_guard s j ∧ forms_code s y < form_rates (forms_form s) * 11
  rw [expand, ← sum_range_mul_div_mod, ← sum_range_comp_eq (fun k hk => (terms k hk).2.2.2.2.2.2)
    fun c hc => (h.listed s hs i hi j hj c hc).imp_right fun zero => by
      --> c : ℕ;  hc : c < form_rates (forms_form s) * 11
      --> zero : ∀ a < forms_degree s 0, ∀ b < forms_degree s 1, forms_folded s i j (c / 11) (c % 11) a b = 0
      --> ⊢ bivariate (forms_degree s 0) (forms_degree s 1) t₁ t₂ (forms_folded s i j (c / 11) (c % 11)) * r ^ (c % 11) * rexp (-form_rate (forms_form s) (c / 11) * r ^ 2) = 0
      rw [bivariate_congr zero]; simp [bivariate], cell, mul_sum]
  refine sum_congr rfl fun k hk => ?_
  --> k : ℕ;  hk : k ∈ range (forms_run s (forms_cell i j))  ⊢ (long)
  obtain ⟨task, row, column, lt, left, right, -⟩ := terms k (mem_range.1 hk)
  --> task : forms_owner (forms_term s i j k) 0 = s;  row : forms_owner (forms_term s i j k) 1 = i
  --> column : forms_owner (forms_term s i j k) 2 = j;  lt : forms_shape (forms_term s i j k) < forms_shapes
  --> left : forms_gaussian s (forms_shape (forms_term s i j k)) 1 = forms_guard s i
  --> right : forms_gaussian s (forms_shape (forms_term s i j k)) 2 = forms_guard s j  ⊢ (long)
  rw [← forms_term]
  --> ⊢ guard s r i * guard s r j * (poly s t₁ t₂ (forms_coeff (forms_term s i j k)) * shape s r (forms_shape (forms_term s i j k))) = bivariate (forms_degree s 0) (forms_degree s 1) t₁ t₂ (forms_folded s i j (forms_code s (forms_term s i j k) / 11) (forms_code s (forms_term s i j k) % 11)) * r ^ (forms_code s (forms_term s i j k) % 11) * rexp (-form_rate (forms_form s) (forms_code s (forms_term s i j k) / 11) * r ^ 2)
  generalize forms_term s i j k = y at *
  --> y : ℕ;  task : forms_owner y 0 = s;  row : forms_owner y 1 = i;  column : forms_owner y 2 = j
  --> lt : forms_shape y < forms_shapes;  left : forms_gaussian s (forms_shape y) 1 = forms_guard s i
  --> right : forms_gaussian s (forms_shape y) 2 = forms_guard s j
  --> ⊢ guard s r i * guard s r j * (poly s t₁ t₂ (forms_coeff y) * shape s r (forms_shape y)) = bivariate (forms_degree s 0) (forms_degree s 1) t₁ t₂ (forms_folded s i j (forms_code s y / 11) (forms_code s y % 11)) * r ^ (forms_code s y % 11) * rexp (-form_rate (forms_form s) (forms_code s y / 11) * r ^ 2)
  have digits {a b B : ℕ} (hb : b < B) : (a * B + b) / B = a ∧ (a * B + b) % B = b :=
    (Nat.div_mod_unique (by omega)).2 ⟨by ring, hb⟩
  rw [mul_left_comm, mul_assoc _ (r ^ _)]
  --> ⊢ poly s t₁ t₂ (forms_coeff y) * (guard s r i * guard s r j * shape s r (forms_shape y)) = … * (r ^ (forms_code s y % 11) * …)
  congr 1
  --> ⊢ poly s t₁ t₂ (forms_coeff y) = …
  · refine bivariate_congr fun a ha b hb => ?_
    --> a : ℕ;  ha : a < forms_degree s 0;  b : ℕ;  hb : b < forms_degree s 1
    --> ⊢ forms_coeff y (a * forms_degree s 1 + b) = forms_folded s i j (forms_code s y / 11) (forms_code s y % 11) a b
    simp only [forms_coeff, task, row, column, digits hb, ite_eq_left ha]
  --> ⊢ guard s r i * guard s r j * shape s r (forms_shape y) = r ^ (forms_code s y % 11) * …
  · simp only [forms_code, digits ((h.ends s hs).2.2 _ lt).1, shape, guard, excess_eq, left, right]
    rw [mul_left_comm, ← exp_add, ← exp_add]
    ring_nf

/-- The coefficient of contraction `q` between the multipoles `α` and `α'` in form `f`. -/
noncomputable def kernel (f : ℕ) (r t₁ t₂ : ℝ) (α α' q : ℕ) : ℝ :=
  bivariate (form_degree f 0) (form_degree f 1) t₁ t₂ fun a b => ∑ m ∈ range (form_rates f),
    (∑ p ∈ range 4, form_coeff f q α α' a b p m * (r ^ 2) ^ p) * exp (-form_rate f m * r ^ 2)

/-- The matrix of task `s`. -/
noncomputable def sector (s : ℕ) (r t₁ t₂ : ℝ) (α α' : ℕ) : ℝ :=
  sectorEntry form_dim (s % forms_sectors) (form_rank (forms_form s) α)
    (form_rank (forms_form s) α') (kernel (forms_form s) r t₁ t₂ α α') r

theorem expand_sector {α α' : ℕ} (h : form_rank (forms_form s) α ≤ 2)
    (h' : form_rank (forms_form s) α' ≤ 2) :
    expand s r t₁ t₂ (forms_sector s α α') = sector s r t₁ t₂ α α' := by
  have coeff (m e a b) : forms_sector s α α' m e a b = sectorCoeff form_dim (s % forms_sectors)
      (form_rank (forms_form s) α) (form_rank (forms_form s) α')
      (fun q p => form_coeff (forms_form s) q α α' a b p m) e := by
    simp only [forms_sector, show (2.0 : ℝ) = 2 by norm_num, show (1.0 : ℝ) = 1 by norm_num]
    --> ⊢ (∑ x ∈ range 3, if s % forms_sectors ≤ x ∧ x ≤ form_rank (forms_form s) α ∧ x ≤ form_rank (forms_form s) α' then ∑ x_1 ∈ range 4, if form_rank (forms_form s) α - x + (form_rank (forms_form s) α' - x) + 2 * x_1 = e then (if x = 2 ∧ s % forms_sectors = 0 then ↑form_dim / (↑form_dim - 1) else if x = 2 ∧ s % forms_sectors = 1 then 2 else 1) * form_coeff (forms_form s) x α α' a b x_1 m else 0 else 0) = …
    rfl
  simp only [expand, ← sum_mul, ← bivariate_sum_mul]
  --> ⊢ (bivariate (forms_degree s 0) (forms_degree s 1) t₁ t₂ fun a b => ∑ k ∈ range (form_rates (forms_form s)), (∑ k_1 ∈ range 11, forms_sector s α α' k k_1 a b * r ^ k_1) * rexp (-form_rate (forms_form s) k * r ^ 2)) = sector s r t₁ t₂ α α'
  simp only [coeff, sum_sectorCoeff _ _ h h', bivariate, sum_sectorEntry_mul]
  --> ⊢ sectorEntry form_dim (s % forms_sectors) (form_rank (forms_form s) α) (form_rank (forms_form s) α') (fun q => ∑ k ∈ range (forms_degree s 0), (∑ k_1 ∈ range (forms_degree s 1), (∑ k_2 ∈ range (form_rates (forms_form s)), (∑ p ∈ range 4, form_coeff (forms_form s) q α α' k k_1 p k_2 * (r ^ 2) ^ p) * rexp (-form_rate (forms_form s) k_2 * r ^ 2)) * t₂ ^ k_1) * t₁ ^ k) r = sector s r t₁ t₂ α α'
  rfl

theorem psd_sector (h : FormsFacts) (hs : s < forms_nodes 0) (hr : 0 ≤ r) (h₁ : t₁ ∈ Set.Icc 0 1)
    (h₂ : t₂ ∈ Set.Icc 0 1) : psd (form_size (forms_form s)) (sector s r t₁ t₂) := by
  obtain ⟨lt, rows⟩ := h.rows s hs
  --> lt : ∀ i < forms_rows s, forms_row s i < form_size (forms_form s)
  --> rows : ∀ j < form_size (forms_form s), form_rank (forms_form s) j ≤ 2 ∧ ((∑ i ∈ range (forms_rows s), if forms_row s i = j then 1 else 0) = 1 ∨ form_rank (forms_form s) j < s % forms_sectors)
  refine psd_of_listed_rows ((h.triangleAbove_cell hs hr h₁ h₂).psd_of_folded (guard s r)
    fun i hi j hj => ?_) lt fun j hj => (rows j hj).2.imp_right fun low i => by
    --> j : ℕ;  hj : j < form_size (forms_form s);  low : form_rank (forms_form s) j < s % forms_sectors
    --> i : ℕ  ⊢ sector s r t₁ t₂ i j = 0 ∧ sector s r t₁ t₂ j i = 0
    unfold sector sectorEntry
    constructor <;> exact sum_eq_zero fun q _ => ite_eq_right (by omega)
  --> i : ℕ;  hi : i < forms_rows s;  j : ℕ;  hj : j ≤ i
  --> ⊢ guard s r i * guard s r j * cell s t₁ t₂ (shape s r) (forms_cell i j) = sector s r t₁ t₂ (forms_row s i) (forms_row s j) + if j < i then sector s r t₁ t₂ (forms_row s j) (forms_row s i) else 0
  have left := (rows _ (lt i hi)).1
  --> left : form_rank (forms_form s) (forms_row s i) ≤ 2
  have right := (rows _ (lt j (by omega))).1
  --> right : form_rank (forms_form s) (forms_row s j) ≤ 2
  rw [h.cell_eq hs hi (by omega), ← expand_sector left right, ← expand_sector right left]
  --> ⊢ expand s r t₁ t₂ (forms_folded s i j) = expand s r t₁ t₂ (forms_sector s (forms_row s i) (forms_row s j)) + if j < i then expand s r t₁ t₂ (forms_sector s (forms_row s j) (forms_row s i)) else 0
  split_ifs with hij <;>
    simp only [expand, bivariate, forms_folded, hij, ↓reduceIte, add_zero, add_mul, sum_add_distrib]

/-- **Every tested form is nonnegative.** -/
theorem nonneg (h : FormsFacts) {d f : ℕ} (hd : form_dim = d) (hf : f < form_count) (x : Point d)
    (h₁ : t₁ ∈ Set.Icc 0 1) (h₂ : t₂ ∈ Set.Icc 0 1) {X : ℕ → Multipole d}
    (hX : ∀ α < form_size f, (X α).rank = form_rank f α) :
    0 ≤ ∑ α ∈ range (form_size f), ∑ α' ∈ range (form_size f), ∑ q ∈ range 3,
      kernel f ‖x‖ t₁ t₂ α α' q * contract q (X α) (X α') x := by
  subst hd
  --> x : Point form_dim;  X : ℕ → Multipole form_dim
  refine nonneg_of_sectors h.tasks.1 _ (fun σ (hσ : σ < forms_sectors) => ?_) hX
  --> σ : ℕ;  hσ : σ < forms_sectors
  --> ⊢ psd (form_size f) fun α α' => sectorEntry form_dim σ (form_rank f α) (form_rank f α') (kernel f ‖x‖ t₁ t₂ α α') ‖x‖
  have := h.psd_sector (s := σ + forms_sectors * f) (by rw [h.tasks.2]; nlinarith) (norm_nonneg x)
    h₁ h₂
  --> this : psd (form_size (forms_form (σ + forms_sectors * f))) (sector (σ + forms_sectors * f) ‖x‖ t₁ t₂)
  obtain ⟨div, mod⟩ := (Nat.div_mod_unique (d := f) (by omega)).2 ⟨rfl, hσ⟩
  --> div : (σ + forms_sectors * f) / forms_sectors = f;  mod : (σ + forms_sectors * f) % forms_sectors = σ
  unfold sector forms_form at this
  --> this : psd (form_size ((σ + forms_sectors * f) / forms_sectors)) fun α α' => sectorEntry form_dim ((σ + forms_sectors * f) % forms_sectors) (form_rank ((σ + forms_sectors * f) / forms_sectors) α) (form_rank ((σ + forms_sectors * f) / forms_sectors) α') (kernel ((σ + forms_sectors * f) / forms_sectors) ‖x‖ t₁ t₂ α α') ‖x‖
  rwa [div, mod] at this

end FormsFacts

end Jellium

end Multipole.FormsFacts

section Marks.Coefficients

/-! # Reading the tables of coefficients

`numerics.py` writes each rule as a linear combination of monomials and Gaussians, and tabulates the
coefficients. Summing them again is a linear map, so it passes through the formulas, and turns each
`marks_term` back into its monomial. -/

open Finset Numerics

namespace Jellium.Marks

open Multipole

section Linear

variable (L : (ℕ → ℝ) →ₗ[ℝ] ℝ) (f g : ℕ → ℝ) (c : ℝ)

theorem read_zero : L (fun _ => 0) = 0 := L.map_zero

theorem read_add : L (fun k => f k + g k) = L f + L g := L.map_add f g

theorem read_sub : L (fun k => f k - g k) = L f - L g := L.map_sub f g

theorem read_const_mul : L (fun k => c * f k) = c * L f := L.map_smul c f

theorem read_mul_const : L (fun k => f k * c) = L f * c := by
  simp only [mul_comm _ c, read_const_mul]

theorem read_div : L (fun k => f k / c) = L f / c := read_mul_const ..

theorem read_sum (s : Finset ℕ) (f : ℕ → ℕ → ℝ) :
    L (fun k => ∑ r ∈ s, f r k) = ∑ r ∈ s, L (f r) := by
  rw [← map_sum, sum_fn]

end Linear

/-- Pushes linear maps through a formula, and rewrites with the given lemmas. -/
macro "read_with" "[" lemmas:Lean.Parser.Tactic.simpLemma,* "]" : tactic =>
  `(tactic| simp (disch := omega) only [read_zero, read_add, read_sub, read_const_mul,
    read_mul_const, read_div, read_sum, ite_eq_left, ite_eq_right, $lemmas,*])

/-- A number for each monomial `t₁ ^ a * t₂ ^ b * (‖z‖ ^ 2) ^ p * contract q (X i) (X j) z`, as a
function of `q i j a b p`. -/
abbrev Table := ℕ → ℕ → ℕ → ℕ → ℕ → ℕ → ℝ

variable {d Q R C D₁ D₂ : ℕ} {w : Table}

/-- The values of the monomials. -/
noncomputable def monomials (X : ℕ → Multipole d) (z : Point d) (t₁ t₂ : ℝ) : Table :=
  fun q i j a b p => t₁ ^ a * t₂ ^ b * (‖z‖ ^ 2) ^ p * contract q (X i) (X j) z

/-- The polynomial with the coefficients `c`, if the monomials have the values `w`. -/
noncomputable def total (Q R C D₁ D₂ : ℕ) (w c : Table) : ℝ :=
  ∑ i ∈ range R, ∑ j ∈ range C, ∑ q ∈ range Q, ∑ a ∈ range D₁, ∑ b ∈ range D₂, ∑ p ∈ range 4,
    c q i j a b p * w q i j a b p

/-- The same, for coefficients that are a function of the monomial's key. -/
noncomputable def byKey (Q R C D₁ D₂ : ℕ) (w : Table) : (ℕ → ℝ) →ₗ[ℝ] ℝ where
  toFun c := total Q R C D₁ D₂ w fun q i j a b p => c (marks_key q i j a b p)
  map_add' _ _ := by simp only [total, Pi.add_apply, add_mul, sum_add_distrib]
  map_smul' _ _ := by simp [total, mul_sum, mul_assoc]

/-- `marks_term` stands for its monomial, if that fits into the table. -/
theorem byKey_term {q i j a b p : ℕ} (small : R ≤ 1000 ∧ C ≤ 1000 ∧ D₁ ≤ 1000 ∧ D₂ ≤ 1000)
    (mem : q < Q ∧ i < R ∧ j < C ∧ a < D₁ ∧ b < D₂ ∧ p < 4) :
    byKey Q R C D₁ D₂ w (marks_term · q i j a b p) = w q i j a b p := by
  simp only [byKey, LinearMap.coe_mk, AddHom.coe_mk, total, ← sum_product']
  --> ⊢ ∑ x ∈ range R ×ˢ range C ×ˢ range Q ×ˢ range D₁ ×ˢ range D₂ ×ˢ range 4, marks_term (marks_key x.2.2.1 x.1 x.2.1 x.2.2.2.1 x.2.2.2.2.1 x.2.2.2.2.2) q i j a b p * w x.2.2.1 x.1 x.2.1 x.2.2.2.1 x.2.2.2.2.1 x.2.2.2.2.2 = w q i j a b p
  refine (sum_eq_single_of_mem (i, j, q, a, b, p) (by simp [mem]) fun k hk ne => ?_).trans
    (by norm_num [marks_term])
  --> k : ℕ × ℕ × ℕ × ℕ × ℕ × ℕ;  hk : k ∈ range R ×ˢ range C ×ˢ range Q ×ˢ range D₁ ×ˢ range D₂ ×ˢ range 4
  --> ne : k ≠ (i, j, q, a, b, p)
  --> ⊢ marks_term (marks_key k.2.2.1 k.1 k.2.1 k.2.2.2.1 k.2.2.2.2.1 k.2.2.2.2.2) q i j a b p * w k.2.2.1 k.1 k.2.1 k.2.2.2.1 k.2.2.2.2.1 k.2.2.2.2.2 = 0
  simp only [mem_product, mem_range, ne_eq, Prod.ext_iff] at hk ne
  --> hk : k.1 < R ∧ k.2.1 < C ∧ k.2.2.1 < Q ∧ k.2.2.2.1 < D₁ ∧ k.2.2.2.2.1 < D₂ ∧ k.2.2.2.2.2 < 4
  --> ne : ¬(k.1 = i ∧ k.2.1 = j ∧ k.2.2.1 = q ∧ k.2.2.2.1 = a ∧ k.2.2.2.2.1 = b ∧ k.2.2.2.2.2 = p)
  rw [marks_term, ite_eq_right (by unfold marks_key; /-> ⊢ ¬((((k.2.2.1 * 1000 + k.1) * 1000 + k.2.1) * 1000 + k.2.2.2.1) * 1000 + k.2.2.2.2.1) * 1000 + k.2.2.2.2.2 = ((((q * 1000 + i) * 1000 + j) * 1000 + a) * 1000 + b) * 1000 + p -/ omega)]
  --> ⊢ 0.0 * w k.2.2.1 k.1 k.2.1 k.2.2.2.1 k.2.2.2.2.1 k.2.2.2.2.2 = 0
  norm_num

theorem total_restrict {Q' R' : ℕ} (hQ : Q' ≤ Q) (hR : R' ≤ R) (c : Table) :
    total Q R C D₁ D₂ w (fun q i j a b p => if q < Q' ∧ i < R' then c q i j a b p else 0) =
      total Q' R' C D₁ D₂ w c := by
  simp only [total, ← mem_range, ite_and, ite_mul, zero_mul, sum_ite_irrel, sum_const_zero,
    sum_ite_mem, inter_eq_right.2 (range_mono hQ), inter_eq_right.2 (range_mono hR)]

/-- The combination of the certificate's Gaussians with given coefficients, at `s = r ^ 2`. -/
noncomputable def byRate (s : ℝ) : (ℕ → ℝ) →ₗ[ℝ] ℝ where
  toFun c := ∑ m ∈ range marks_rates, c m * Real.exp (-marks_rate m * s)
  map_add' _ _ := by simp only [Pi.add_apply, add_mul, sum_add_distrib]
  map_smul' _ _ := by simp [mul_sum, mul_assoc]

theorem byRate_apply (s : ℝ) (c : ℕ → ℝ) :
    byRate s c = ∑ m ∈ range marks_rates, c m * Real.exp (-marks_rate m * s) :=
  rfl

/-- The certificate's potential `b`. -/
noncomputable def potential (b : ℕ) : Profile :=
  .gaussians marks_rates marks_rate (marks_potential b)

theorem byRate_profile (s : ℝ) (b n : ℕ) : byRate s (marks_profile b n) = potential b n s := rfl

/-- `marks_weight` stands for the weight of a jet, times a monomial. -/
theorem read_weight {i n j a b p : ℕ} (X : ℕ → Multipole d) (z : Point d) (t₁ t₂ : ℝ)
    (small : R ≤ 1000 ∧ C ≤ 1000 ∧ D₁ ≤ 1000 ∧ D₂ ≤ 1000)
    (mem : 0 < Q ∧ 0 < R ∧ j < C ∧ a < D₁ ∧ b < D₂ ∧ p ≤ i % 3 + 1) :
    byRate (‖z‖ ^ 2) (fun m =>
        byKey Q R C D₁ D₂ (monomials X z t₁ t₂) (marks_weight · i n j a b p m)) =
      (potential (i / 3)).weight marks_dim (i % 3) n (‖z‖ ^ 2) *
        monomials X z t₁ t₂ 0 0 j a b p := by
  by_cases scalar : i % 3 = 0 <;>
    read_with [marks_weight, byKey_term, byRate_profile, Profile.weight]
  --> scalar : i % 3 = 0
  --> ⊢ (2 + 4 * ↑n / ↑marks_dim) * (potential (i / 3)).toFun (n + 1) (‖z‖ ^ 2) * monomials X z t₁ t₂ 0 0 j a b p + 4 / ↑marks_dim * (potential (i / 3)).toFun (n + 2) (‖z‖ ^ 2) * monomials X z t₁ t₂ 0 0 j a b (p + 1) = ((2 + 4 * ↑n / ↑marks_dim) * (potential (i / 3)).toFun (n + 1) (‖z‖ ^ 2) + 4 / ↑marks_dim * ‖z‖ ^ 2 * (potential (i / 3)).toFun (n + 2) (‖z‖ ^ 2)) * monomials X z t₁ t₂ 0 0 j a b p
  simp only [monomials]
  --> ⊢ … * (t₁ ^ a * t₂ ^ b * (‖z‖ ^ 2) ^ p * contract 0 (X 0) (X j) z) + … * (t₁ ^ a * t₂ ^ b * (‖z‖ ^ 2) ^ (p + 1) * contract 0 (X 0) (X j) z) = … * (t₁ ^ a * t₂ ^ b * (‖z‖ ^ 2) ^ p * contract 0 (X 0) (X j) z)
  ring

/-- The marks of two particles, in one list. -/
noncomputable def slots (A B : Label d) (j : ℕ) : Multipole d :=
  if j ≤ marks_last then A.mark j else B.mark (j - marks_last)

theorem rank_slots (A B : Label d) (j : ℕ) : (slots A B j).rank = form_rank 0 j := by
  simp only [slots, form_rank, marks_in_slot, ↓reduceIte]
  --> ⊢ (if j ≤ marks_last then A.mark j else B.mark (j - marks_last)).rank = marks_rank (if j ≤ marks_last then j else j - marks_last)
  split_ifs <;> exact Label.rank_mark ..

theorem mirror_involutive {j : ℕ} (hj : j < 2 * marks_last + 1) :
    marks_mirror j < 2 * marks_last + 1 ∧ marks_mirror (marks_mirror j) = j := by
  grind [marks_mirror]

theorem slots_mirror (A B : Label d) {j : ℕ} (hj : j < 2 * marks_last + 1) :
    slots A B (marks_mirror j) = slots B A j := by
  grind [marks_mirror, slots, A.mark_zero, B.mark_zero]

/-- The polynomial with the coefficients `c`, for two labels at the separation `z`. -/
noncomputable abbrev pairTotal (A B : Label d) (z : Point d) (c : Table) : ℝ :=
  total 3 (2 * marks_last + 1) (2 * marks_last + 1) marks_degree marks_degree
    (monomials (slots A B) z A.t B.t) c

/-- Mirroring the coefficients exchanges the two particles. -/
theorem pairTotal_symmetrise (A B : Label d) (z : Point d) (c : Table) :
    pairTotal A B z (fun q i j a b p => c q i j a b p +
      (-1) ^ (form_rank 0 i + form_rank 0 j) * c q (marks_mirror i) (marks_mirror j) b a p) =
      pairTotal A B z c + pairTotal B A (-z) c := by
  have mirror {f g : ℕ → ℝ} (eq : ∀ j < 2 * marks_last + 1, f j = g (marks_mirror j)) :
      ∑ j ∈ range (2 * marks_last + 1), f j = ∑ j ∈ range (2 * marks_last + 1), g j := by
    apply sum_nbij' marks_mirror marks_mirror <;> grind [mirror_involutive]
  simp only [pairTotal, total, add_mul, sum_add_distrib, add_right_inj]
  refine mirror fun i hi => mirror fun j hj => sum_congr rfl fun q _ => sum_comm.trans ?_
  --> i : ℕ;  hi : i < 2 * marks_last + 1;  j : ℕ;  hj : j < 2 * marks_last + 1;  q : ℕ;  x✝ : q ∈ range 3
  --> ⊢ ∑ y ∈ range marks_degree, ∑ x ∈ range marks_degree, ∑ x_1 ∈ range 4, … * c q (marks_mirror i) (marks_mirror j) y x x_1 * monomials (slots A B) z A.t B.t q i j x y x_1 = ∑ a ∈ range marks_degree, ∑ b ∈ range marks_degree, ∑ p ∈ range 4, c q (marks_mirror i) (marks_mirror j) a b p * monomials (slots B A) (-z) B.t A.t q (marks_mirror i) (marks_mirror j) a b p
  simp only [monomials, slots_mirror B A hi, slots_mirror B A hj, contract_neg, rank_slots,
    norm_neg]
  --> ⊢ ∑ y ∈ range marks_degree, ∑ x ∈ range marks_degree, ∑ x_1 ∈ range 4, … * (A.t ^ x * B.t ^ y * (‖z‖ ^ 2) ^ x_1 * contract q (slots A B i) (slots A B j) z) = ∑ x ∈ range marks_degree, ∑ x_1 ∈ range marks_degree, ∑ x_2 ∈ range 4, c q (marks_mirror i) (marks_mirror j) x x_1 x_2 * (B.t ^ x * A.t ^ x_1 * (‖z‖ ^ 2) ^ x_2 * ((-1) ^ (form_rank 0 i + form_rank 0 j) * contract q (slots A B i) (slots A B j) z))
  congr! 3
  --> a✝² : x✝² ∈ range marks_degree;  a✝¹ : x✝¹ ∈ range marks_degree;  a✝ : x✝ ∈ range 4
  --> ⊢ … * c q (marks_mirror i) (marks_mirror j) x✝² x✝¹ x✝ * (A.t ^ x✝¹ * B.t ^ x✝² * (‖z‖ ^ 2) ^ x✝ * …) = c q (marks_mirror i) (marks_mirror j) x✝² x✝¹ x✝ * (B.t ^ x✝² * A.t ^ x✝¹ * (‖z‖ ^ 2) ^ x✝ * …)
  ring

end Jellium.Marks

end Marks.Coefficients

section Marks.Stability

/-! # Stability from a certificate of rules

We match each line of `numerics.py` with a sound rule, and each of its four forms with a hypothesis
of the stability bound. -/

open Finset MeasureTheory Numerics

namespace Jellium

open Marks Multipole

/-- The assertions that the rules are well formed. -/
structure MarksFacts : Prop where
  sizes : marks_last % 3 = 2 ∧ 0 < marks_degree ∧
    2 * marks_last + 4 * marks_degree + marks_features < 1000
  rate_pos : ∀ m < marks_rates, 0 < marks_rate m
  features : ∀ u < marks_features,
    marks_feature_mark u ≤ marks_last ∧ marks_feature_power u < marks_degree
  sums : ∀ kind < 2, ∀ r < marks_rules kind, marks_index kind r 0 ≤ marks_last ∧
    marks_index kind r 1 ≤ marks_last ∧ marks_power kind r 0 < marks_degree ∧
    markRank (marks_index kind r 0) = marks_level kind r ∧
    markRank (marks_index kind r 1) = marks_level kind r
  moments : ∀ r < marks_rules 1, marks_index 1 r 1 ≠ 0 ∧ marks_index 1 r 1 ≠ 2
  waves : ∀ r < marks_rules 2, ∀ side < 2, marks_index 2 r side < marks_features ∧
    (marks_level 2 r < 3 ∨ marks_rank (marks_wave_mark r side) = 0)
  fields : ∀ r < marks_rules 3, marks_level 3 r < 2 ∧
    marks_level 3 r ≤ marks_in_slot (marks_index 3 r 0) % 3 ∧
    marks_power 3 r 0 + 1 < marks_degree ∧ marks_power 3 r 1 + 1 < marks_degree ∧
    marks_index 3 r 0 ≤ 2 * marks_last ∧ marks_in_slot (marks_index 3 r 0) ≠ 2 ∧
    (marks_index 3 r 0 = 0 ∨ marks_last < marks_index 3 r 0 ∨
      marks_index 3 r 0 % 3 = 1 ∧ 3 < marks_index 3 r 0)

namespace MarksFacts

/-- Form `f` is nonnegative. -/
def Tested (f : ℕ) : Prop :=
  ∀ (X : ℕ → Multipole marks_dim) z, ∀ t₁ ∈ Set.Icc 0 1, ∀ t₂ ∈ Set.Icc 0 1,
    (∀ α < form_size f, (X α).rank = form_rank f α) → 0 ≤ ∑ m ∈ range (form_rates f),
      total 3 (form_size f) (form_size f) (form_degree f 0) (form_degree f 1) (monomials X z t₁ t₂)
        (form_coeff f · · · · · · m) * Real.exp (-form_rate f m * ‖z‖ ^ 2)

variable (A B : Label marks_dim) (z : Point marks_dim) {r : ℕ}

/-- Reads a function of keys as a function of two labels. It has `Q` levels and `R` rows. -/
noncomputable abbrev atPair (Q R : ℕ) : (ℕ → ℝ) →ₗ[ℝ] ℝ :=
  byKey Q R (2 * marks_last + 1) marks_degree marks_degree (monomials (slots A B) z A.t B.t)

/-- The potentials of the certificate. -/
noncomputable def potentials (hd : 0 < marks_dim) (test : Tested 3) : Potentials where
  Φ := potential
  nonneg r _ := by
    --> ⊢ 0 ≤ (potential 0).toFun 0 (r ^ 2)
    have : 0 ≤ byRate _ fun m =>
        byKey 3 1 1 1 1 _ (marks_profile 0 0 m * marks_term · 0 0 0 0 0 0) :=
      test (fun _ => scalar 1) (.single ⟨0, hd⟩ r) 0 (by simp) 0 (by simp)
        (by simp [form_size, form_rank, marks_rank])
    --> this : 0 ≤ (byRate (‖EuclideanSpace.single ⟨0, hd⟩ r‖ ^ 2)) fun m => (byKey 3 1 1 1 1 (monomials (fun x => scalar 1) (EuclideanSpace.single ⟨0, hd⟩ r) 0 0)) fun x => marks_profile 0 0 m * marks_term x 0 0 0 0 0 0
    revert this
    --> ⊢ (0 ≤ (byRate (‖EuclideanSpace.single ⟨0, hd⟩ r‖ ^ 2)) fun m => (byKey 3 1 1 1 1 (monomials (fun x => scalar 1) (EuclideanSpace.single ⟨0, hd⟩ r) 0 0)) fun x => marks_profile 0 0 m * marks_term x 0 0 0 0 0 0) → 0 ≤ (potential 0).toFun 0 (r ^ 2)
    read_with [byKey_term, byRate_profile]
    --> ⊢ 0 ≤ (potential 0).toFun 0 … * monomials (fun x => scalar 1) (EuclideanSpace.single ⟨0, hd⟩ r) 0 0 0 0 0 0 0 0 → 0 ≤ (potential 0).toFun 0 (r ^ 2)
    simp [monomials]

/-! ## Fields -/

/-- The pair function of field rule `r`. -/
noncomputable def field (r : ℕ) : ℝ :=
  byRate (‖z‖ ^ 2) (fun m =>
      marks_coeff 3 r m * atPair A B z 3 (marks_last + 1) (marks_field · r m)) +
    byRate (‖z‖ ^ 2) (marks_coeff 3 r) *
      byRate (‖z‖ ^ 2) fun n => atPair A B z 1 1 (marks_echo · r n)

/-- A field rule integrates by parts, with one of the three kinds of source. -/
theorem isSound_field (h : MarksFacts) (hd : 0 < marks_dim) (test : Tested 3)
    (hr : r < marks_rules 3) : (potentials hd test).IsSound (fun _ => 0) (field · · · r) := by
  let P := potentials hd test
  let g := Profile.gaussians marks_rates marks_rate (marks_coeff 3 r)
  have weight (s) : byRate s (marks_coeff 3 r) = g 0 s := by
    simp [g, Profile.gaussians, byRate_apply]
  have slope (s X Y Z) : byRate s (fun m => marks_coeff 3 r m * (X - marks_rate m * Y + Z)) =
      g 0 s * (X + Z) + g 1 s * Y := by
    simp only [g, Profile.gaussians, byRate_apply, sum_mul, ← sum_add_distrib]
    --> ⊢ ∑ m ∈ range marks_rates, … * Real.exp (-marks_rate m * s) = ∑ x ∈ range marks_rates, (marks_coeff 3 r x * (-marks_rate x) ^ 0 * Real.exp (-marks_rate x * s) * (X + Z) + marks_coeff 3 r x * (-marks_rate x) ^ 1 * Real.exp (-marks_rate x * s) * Y)
    exact sum_congr rfl fun _ _ => by ring
  have sizes := h.sizes
  --> sizes : marks_last % 3 = 2 ∧ 0 < marks_degree ∧ 2 * marks_last + 4 * marks_degree + marks_features < 1000
  obtain ⟨hq, le, ha, hb, hj, ne, cases⟩ := h.fields r hr
  --> hq : marks_level 3 r < 2;  le : marks_level 3 r ≤ marks_in_slot (marks_index 3 r 0) % 3
  --> ha : marks_power 3 r 0 + 1 < marks_degree;  hb : marks_power 3 r 1 + 1 < marks_degree
  --> hj : marks_index 3 r 0 ≤ 2 * marks_last;  ne : marks_in_slot (marks_index 3 r 0) ≠ 2
  --> cases : marks_index 3 r 0 = 0 ∨ marks_last < marks_index 3 r 0 ∨ marks_index 3 r 0 % 3 = 1 ∧ 3 < marks_index 3 r 0
  simp only [field, atPair, marks_field, marks_echo, marks_in_slot] at le ne ⊢
  --> le : marks_level 3 r ≤ (if marks_index 3 r 0 ≤ marks_last then marks_index 3 r 0 else marks_index 3 r 0 - marks_last) % 3
  --> ne : (if marks_index 3 r 0 ≤ marks_last then marks_index 3 r 0 else marks_index 3 r 0 - marks_last) ≠ 2
  --> ⊢ (long)
  generalize marks_level 3 r = q, marks_index 3 r 0 = j, marks_power 3 r 0 = a,
    marks_power 3 r 1 = b at *
  --> q j a b : ℕ;  hq : q < 2;  le : q ≤ (if j ≤ marks_last then j else j - marks_last) % 3
  --> ha : a + 1 < marks_degree;  hb : b + 1 < marks_degree;  hj : j ≤ 2 * marks_last
  --> ne : (if j ≤ marks_last then j else j - marks_last) ≠ 2
  --> cases : j = 0 ∨ marks_last < j ∨ j % 3 = 1 ∧ 3 < j  ⊢ (long)
  obtain rfl | other | ⟨own, first⟩ :
      j = 0 ∨ marks_last < j ∨ (j % 3 = 1 ∧ 3 < j) ∧ j ≤ marks_last := by omega
  all_goals
    simp (disch := omega) only [ite_eq_left, ite_eq_right] at le ne
    read_with [byKey_term, read_weight, slope, weight, byRate_profile]
  --> le : q ≤ 0 % 3;  ne : 0 ≠ 2  ⊢ (long)
  · obtain rfl : q = 0 := by omega
    convert (P.isSource_const (d := marks_dim)).isSound hq (by simp) a b g using 4 with A B z
    --> A B : Label marks_dim;  z : Point marks_dim  ⊢ (long)
    read_with [monomials, slots]
    simp [A.mark_zero, P, potentials]
    ring
  --> hj : j ≤ 2 * marks_last;  cases : j = 0 ∨ marks_last < j ∨ j % 3 = 1 ∧ 3 < j;  other : marks_last < j
  --> le : q ≤ (j - marks_last) % 3;  ne : j - marks_last ≠ 2  ⊢ (long)
  · convert (P.isSource_other hd.ne' hq ⟨by omega, ne⟩ le).isSound hq
      (by simp [Label.rank_mark, markRank, ne, le]) a b g using 4 with A B z
    --> A B : Label marks_dim;  z : Point marks_dim  ⊢ (long)
    read_with [monomials, slots, A.mark_zero, contract_scalar_left, value.eq_1, P, potentials,
      Profile.echo]
    push_cast
    ring
  --> hj : j ≤ 2 * marks_last;  cases : j = 0 ∨ marks_last < j ∨ j % 3 = 1 ∧ 3 < j;  own : j % 3 = 1 ∧ 3 < j
  --> first : j ≤ marks_last;  le : q ≤ j % 3;  ne : j ≠ 2  ⊢ (long)
  · convert (P.isSource_own hd.ne' hq own).isSound hq
      (by simp [Label.rank_mark, markRank, ne, le]) a b g using 4 with A B z
    --> A B : Label marks_dim;  z : Point marks_dim  ⊢ (long)
    read_with [monomials, slots]
    simp [A.mark_zero, P, potentials, own]
    ring

/-! ## Waves -/

/-- Feature `u` of a label. -/
noncomputable def feature (u : ℕ) : Multipole marks_dim :=
  A.t ^ marks_feature_power u • A.mark (marks_feature_mark u)

theorem rank_feature (u : ℕ) : (feature A u).rank = marks_rank (marks_feature_mark u) :=
  (rank_smul ..).trans (A.rank_mark _)

/-- The kernel of wave rule `r`. -/
noncomputable def kernel (r : ℕ) (X Y : Multipole marks_dim) (z : Point marks_dim) : ℝ :=
  byRate (‖z‖ ^ 2) fun m =>
    if marks_level 2 r < 3 then ∑ p ∈ range 3, marks_wick r p m * contract p X Y z
    else marks_coeff 2 r m * (2 * marks_dim * marks_rate m - 4 * marks_rate m ^ 2 * ‖z‖ ^ 2) *
      contract 0 X Y z

/-- Its Fourier transform. -/
noncomputable def spectrum (r : ℕ) (X Y : Multipole marks_dim) (k : Point marks_dim) : ℝ :=
  ∑ m ∈ range marks_rates, marks_coeff 2 r m * (Real.exp (-(1 / (4 * marks_rate m)) * ‖k‖ ^ 2) /
    √(marks_rate m) ^ marks_dim *
      if marks_level 2 r < 3 then contract (marks_level 2 r) X Y k else ‖k‖ ^ 2 * contract 0 X Y k)

theorem isTransform (h : MarksFacts) (hr : r < marks_rules 2) :
    IsTransform (marks_rank (marks_wave_mark r 0)) (marks_rank (marks_wave_mark r 1))
      (kernel r) (spectrum r) := by
  unfold kernel spectrum
  simp only [byRate_apply]
  refine .sum fun m hm => ?_
  --> m : ℕ;  hm : m ∈ range marks_rates  ⊢ (long)
  have pos := h.rate_pos m (mem_range.1 hm)
  --> pos : 0 < marks_rate m  ⊢ (long)
  by_cases level : marks_level 2 r < 3 <;> simp only [level, ↓reduceIte]
  --> level : marks_level 2 r < 3
  --> ⊢ IsTransform (marks_rank (marks_wave_mark r 0)) (marks_rank (marks_wave_mark r 1)) (fun X Y z => (∑ p ∈ range 3, marks_wick r p m * contract p X Y z) * Real.exp (-marks_rate m * ‖z‖ ^ 2)) fun X Y k => marks_coeff 2 r m * (Real.exp (-(1 / (4 * marks_rate m)) * ‖k‖ ^ 2) / √(marks_rate m) ^ marks_dim * contract (marks_level 2 r) X Y k)
  · convert (isTransform_contract (d := marks_dim) pos _ _ _).const_mul (marks_coeff 2 r m) using 4
    --> x✝² x✝¹ : Multipole marks_dim;  x✝ : Point marks_dim
    --> ⊢ (∑ p ∈ range 3, marks_wick r p m * contract p x✝² x✝¹ x✝) * Real.exp (-marks_rate m * ‖x✝‖ ^ 2) = marks_coeff 2 r m * (Real.exp (-marks_rate m * ‖x✝‖ ^ 2) * ∑ p ∈ range 3, wickCoeff (marks_rank (marks_wave_mark r 0)) (marks_rank (marks_wave_mark r 1)) (marks_level 2 r) p (marks_rate m) * contract p x✝² x✝¹ x✝)
    simp only [marks_wick, wickCoeff, sum_mul, mul_sum]
    exact sum_congr rfl fun _ _ => by ring
  --> level : ¬marks_level 2 r < 3
  --> ⊢ IsTransform (marks_rank (marks_wave_mark r 0)) (marks_rank (marks_wave_mark r 1)) (fun X Y z => marks_coeff 2 r m * (2 * ↑marks_dim * marks_rate m - 4 * marks_rate m ^ 2 * ‖z‖ ^ 2) * contract 0 X Y z * Real.exp (-marks_rate m * ‖z‖ ^ 2)) fun X Y k => marks_coeff 2 r m * (Real.exp (-(1 / (4 * marks_rate m)) * ‖k‖ ^ 2) / √(marks_rate m) ^ marks_dim * (‖k‖ ^ 2 * contract 0 X Y k))
  · rw [(h.waves r hr 0 two_pos).2.resolve_left level,
      (h.waves r hr 1 one_lt_two).2.resolve_left level]
    --> ⊢ IsTransform 0 0 … …
    convert (isTransform_laplacian (d := marks_dim) pos).const_mul (marks_coeff 2 r m)
      using 4 <;> ring

/-- Form 1 is the total spectrum of the wave rules. -/
theorem spectrum_nonneg (h : MarksFacts) (test : Tested 1) (Y : ℕ → Multipole marks_dim)
    (hY : ∀ u ∈ range marks_features, (Y u).rank = marks_rank (marks_feature_mark u)) :
    0 ≤ ∑ r ∈ range (marks_rules 2),
      spectrum r (Y (marks_index 2 r 0)) (Y (marks_index 2 r 1)) z := by
  refine (test Y z 0 (by simp) 0 (by simp) fun u hu => hY u (mem_range.2 hu)).trans_eq
    ((sum_congr rfl fun m _ => ?_).trans sum_comm)
  --> m : ℕ;  x✝ : m ∈ range (form_rates 1)  ⊢ (long)
  change byKey 3 marks_features marks_features 1 1 _ (marks_spectrum · m) * _ = _
  read_with [marks_spectrum, sum_div, sum_mul]
  --> ⊢ ∑ i ∈ range (marks_rules 2), (marks_coeff 2 i m * … fun k => if marks_level 2 i < 3 then marks_term k (marks_level 2 i) (marks_index 2 i 0) (marks_index 2 i 1) 0 0 0 else marks_term k 0 (marks_index 2 i 0) (marks_index 2 i 1) 0 0 1) / √(marks_rate m) ^ marks_dim * Real.exp (-form_rate 1 m * ‖z‖ ^ 2) = …
  refine sum_congr rfl fun r hr => ?_
  --> r : ℕ;  hr : r ∈ range (marks_rules 2)  ⊢ (long)
  have := h.sizes
  --> this : marks_last % 3 = 2 ∧ 0 < marks_degree ∧ 2 * marks_last + 4 * marks_degree + marks_features < 1000
  --> ⊢ (long)
  have := h.waves r (mem_range.1 hr) 0 two_pos
  --> this : marks_index 2 r 0 < marks_features ∧ (marks_level 2 r < 3 ∨ marks_rank (marks_wave_mark r 0) = 0)
  --> ⊢ (long)
  have := h.waves r (mem_range.1 hr) 1 one_lt_two
  --> this : marks_index 2 r 1 < marks_features ∧ (marks_level 2 r < 3 ∨ marks_rank (marks_wave_mark r 1) = 0)
  --> ⊢ (long)
  by_cases level : marks_level 2 r < 3 <;>
    read_with [byKey_term, form_rate, monomials, ite_true] <;> ring

/-- The pair function of wave rule `r`. -/
noncomputable def wave (r : ℕ) : ℝ :=
  kernel r (feature A (marks_index 2 r 0)) (feature B (marks_index 2 r 1)) z

theorem wave_bounds (h : MarksFacts) (hr : r < marks_rules 2) :
    (marks_wave_mark r 0 ≤ marks_last ∧ marks_wave_power r 0 < marks_degree) ∧
      marks_wave_mark r 1 ≤ marks_last ∧ marks_wave_power r 1 < marks_degree :=
  ⟨h.features _ (h.waves r hr 0 two_pos).1, h.features _ (h.waves r hr 1 one_lt_two).1⟩

theorem read_kernel (h : MarksFacts) (hr : r < marks_rules 2) :
    byRate (‖z‖ ^ 2) (fun m => atPair A B z 3 (marks_last + 1) (marks_kernel · r m)) =
      wave A B z r := by
  have := h.sizes
  --> this : marks_last % 3 = 2 ∧ 0 < marks_degree ∧ 2 * marks_last + 4 * marks_degree + marks_features < 1000
  have := h.wave_bounds hr
  --> this : (marks_wave_mark r 0 ≤ marks_last ∧ marks_wave_power r 0 < marks_degree) ∧ marks_wave_mark r 1 ≤ marks_last ∧ marks_wave_power r 1 < marks_degree
  have := mirror_involutive (j := marks_wave_mark r 1) (by omega)
  --> this : marks_mirror (marks_wave_mark r 1) < 2 * marks_last + 1 ∧ marks_mirror (marks_mirror (marks_wave_mark r 1)) = marks_wave_mark r 1
  refine congrArg _ (funext fun m => ?_)
  --> m : ℕ
  --> ⊢ ((atPair A B z 3 (marks_last + 1)) fun x => marks_kernel x r m) = if marks_level 2 r < 3 then ∑ p ∈ range 3, marks_wick r p m * contract p (feature A (marks_index 2 r 0)) (feature B (marks_index 2 r 1)) z else marks_coeff 2 r m * (2 * ↑marks_dim * marks_rate m - 4 * marks_rate m ^ 2 * ‖z‖ ^ 2) * contract 0 (feature A (marks_index 2 r 0)) (feature B (marks_index 2 r 1)) z
  by_cases level : marks_level 2 r < 3
  --> level : marks_level 2 r < 3
  all_goals
    read_with [marks_kernel, sum_range_succ, sum_range_zero, byKey_term, monomials, slots_mirror]
    read_with [slots]
    simp only [feature, marks_wave_mark, marks_wave_power, contract_smul_left, contract_smul_right]
    ring

/-- What a wave rule charges a particle for its own contribution to the waves. -/
theorem kernel_origin (h : MarksFacts) (hr : r < marks_rules 2) {X Y : Multipole marks_dim}
    (hX : X.rank = marks_rank (marks_wave_mark r 0))
    (hY : Y.rank = marks_rank (marks_wave_mark r 1)) :
    kernel r X Y 0 = marks_origin r * contract (marks_rank (marks_wave_mark r 0)) X Y 0 := by
  have full (p) : contract p X Y 0 =
      if p = X.rank ∧ X.rank = Y.rank then contract X.rank X Y 0 else 0 := by
    split_ifs with eq
    --> eq : p = X.rank ∧ X.rank = Y.rank  ⊢ contract p X Y 0 = contract X.rank X Y 0
    exacts [eq.1 ▸ rfl, contract_origin (by omega)]
  have scalar := (h.waves r hr 0 two_pos).2
  --> scalar : marks_level 2 r < 3 ∨ marks_rank (marks_wave_mark r 0) = 0
  simp only [kernel, byRate_apply, marks_origin, ← hX, ← hY] at scalar ⊢
  --> scalar : marks_level 2 r < 3 ∨ X.rank = 0  ⊢ (long)
  generalize contract X.rank X Y 0 = c at full
  --> c : ℝ;  full : ∀ (p : ℕ), contract p X Y 0 = if p = X.rank ∧ X.rank = Y.rank then c else 0  ⊢ (long)
  by_cases eq : X.rank = Y.rank
  --> eq : X.rank = Y.rank  ⊢ (long)
  · by_cases level : marks_level 2 r < 3
    --> level : marks_level 2 r < 3  ⊢ (long)
    · simp [full, eq, level, sum_mul, Nat.lt_succ_of_le Y.rank_le_two]
    --> level : ¬marks_level 2 r < 3  ⊢ (long)
    · simp [full, ← eq, level, sum_mul, scalar.resolve_left level]
  --> eq : ¬X.rank = Y.rank  ⊢ (long)
  · simp [full, eq]

/-! ## The sum of all the rules -/

/-- The multiplier of a density or moment rule. -/
noncomputable def multiplier (kind r : ℕ) : Multipole marks_dim :=
  (marks_coeff kind r 0 * A.t ^ marks_power kind r 0) • A.mark (marks_index kind r 0)

/-- Its product with the rule's other mark. -/
noncomputable def share (kind r : ℕ) : ℝ :=
  contract (marks_level kind r) (multiplier A kind r) (A.mark (marks_index kind r 1)) 0

/-- What the rules add to the energy of a particle. -/
noncomputable def single : ℝ :=
  ∑ r ∈ range (marks_rules 0), share A 0 r * (1 - A.t⁻¹) +
    ∑ r ∈ range (marks_rules 1), -share A 1 r / A.t - ∑ r ∈ range (marks_rules 2), wave A A 0 r

/-- What the rules add to the energy of an ordered pair. -/
noncomputable def pair : ℝ :=
  ∑ r ∈ range (marks_rules 0), share A 0 r * potential 0 0 (‖z‖ ^ 2) +
    ∑ r ∈ range (marks_rules 1), (potential (marks_index 1 r 1 / 3)).weight marks_dim
      (marks_index 1 r 1 % 3) 0 (‖z‖ ^ 2) * (multiplier A 1 r).value z -
    ∑ r ∈ range (marks_rules 2), wave A B z r + ∑ r ∈ range (marks_rules 3), field A B z r

/-- The certificate's rules cost nothing. -/
theorem isSound (h : MarksFacts) (hd : 0 < marks_dim) (waves : Tested 1) (density : Tested 3) :
    (potentials hd density).IsSound single pair := by
  rw [show single = fun A => single A + ∑ _r ∈ range (marks_rules 3), 0 by simp]
  --> ⊢ (potentials hd density).IsSound (fun A => single A + ∑ _r ∈ range (marks_rules 3), 0) pair
  refine .add (.add (.add (.sum fun r _ => Potentials.isSound_density _ _)
    (.sum fun r hr => ?_)) ?_) (.sum fun r hr => h.isSound_field hd density (mem_range.1 hr))
  --> r : ℕ;  hr : r ∈ range (marks_rules 1)
  --> ⊢ (potentials hd density).IsSound (fun A => -share A 1 r / A.t) fun A B z => ((potential (marks_index 1 r 1 / 3)).weight marks_dim (marks_index 1 r 1 % 3)).toFun 0 (‖z‖ ^ 2) * (multiplier A 1 r).value z
  · have ne := h.moments r (mem_range.1 hr)
    --> ne : marks_index 1 r 1 ≠ 0 ∧ marks_index 1 r 1 ≠ 2
    obtain ⟨-, -, -, left, right⟩ := h.sums 1 one_lt_two r (mem_range.1 hr)
    --> left : markRank (marks_index 1 r 0) = marks_level 1 r
    --> right : markRank (marks_index 1 r 1) = marks_level 1 r
    rw [markRank, ite_eq_right ne.2] at right
    --> right : marks_index 1 r 1 % 3 = marks_level 1 r
    simp only [share, ← right]
    --> ⊢ (potentials hd density).IsSound (fun A => -contract (marks_index 1 r 1 % 3) (multiplier A 1 r) (A.mark (marks_index 1 r 1)) 0 / A.t) …
    exact Potentials.isSound_moment _ ne _ (by simp [multiplier, Label.rank_mark, left, right])
  --> ⊢ (potentials hd density).IsSound (fun A => -∑ r ∈ range (marks_rules 2), wave A A 0 r) fun A B z => -∑ r ∈ range (marks_rules 2), wave A B z r
  · exact Potentials.isSound_waves _ (ℓ := fun u => marks_rank (marks_feature_mark u))
      (fun r hr => by simp [h.waves r (mem_range.1 hr)])
      (fun r hr => h.isTransform (mem_range.1 hr)) (spectrum_nonneg · h waves) feature rank_feature

/-- Form 2 is the inequality for one label. -/
theorem single_nonneg (h : MarksFacts) (test : Tested 2) :
    marks_mu ≤ contract 1 (A.mark 2) (A.mark 2) 0 / (2 * A.t ^ 2) + single A := by
  have sizes := h.sizes
  --> sizes : marks_last % 3 = 2 ∧ 0 < marks_degree ∧ 2 * marks_last + 4 * marks_degree + marks_features < 1000
  obtain ⟨τ, pos, le, sq⟩ : ∃ τ, 0 < τ ∧ τ ≤ 1 ∧ A.t = τ ^ 2 :=
    ⟨√A.t, by simp [A.t_pos, A.t_le, A.t_pos.le]⟩
  let X (α : ℕ) := (τ ^ if α = 2 then 1 else 0)⁻¹ • A.mark α
  let L := byKey 3 (marks_last + 1) (marks_last + 1) (4 * marks_degree + 1) 1 (monomials X 0 τ 0)
  have nonneg : 0 ≤ ∑ _m ∈ range 1, L (marks_single ·) * _ :=
    test X 0 τ ⟨pos.le, le⟩ 0 (by simp) fun α _ => (rank_smul ..).trans (A.rank_mark α)
  --> nonneg : 0 ≤ ∑ _m ∈ range 1, (L fun x => marks_single x) * Real.exp (-form_rate 2 _m * ‖0‖ ^ 2)
  have term {q i j a : ℕ} (mem : q < 3 ∧ i ≤ marks_last ∧ j ≤ marks_last ∧ a < 2 * marks_degree) :
      L (marks_term · q i j (2 * a + (if i = 2 then 1 else 0) + if j = 2 then 1 else 0) 0 0) =
        A.t ^ a * contract q (A.mark i) (A.mark j) 0 := by
    rw [byKey_term (by omega) (by grind)]
    --> ⊢ monomials X 0 τ 0 q i j … 0 0 = …
    simp only [monomials, X, contract_smul_left, contract_smul_right, sq, pow_add, pow_mul]
    --> ⊢ (((τ ^ 2) ^ a * τ ^ if i = 2 then 1 else 0) * τ ^ if j = 2 then 1 else 0) * 0 ^ 0 * (‖0‖ ^ 2) ^ 0 * ((τ ^ if j = 2 then 1 else 0)⁻¹ * ((τ ^ if i = 2 then 1 else 0)⁻¹ * contract q (A.mark i) (A.mark j) 0)) = (τ ^ 2) ^ a * contract q (A.mark i) (A.mark j) 0
    field_simp
  suffices L (marks_single ·) =
      A.t * (contract 1 (A.mark 2) (A.mark 2) 0 / (2 * A.t ^ 2) - marks_mu + single A) by
    --> this : (L fun x => marks_single x) = A.t * (contract 1 (A.mark 2) (A.mark 2) 0 / (2 * A.t ^ 2) - marks_mu + single A)
    simp [this, A.t_pos] at nonneg
    --> nonneg : 0 ≤ contract 1 (A.mark 2) (A.mark 2) 0 / (2 * A.t ^ 2) - marks_mu + single A
    linarith
  have t_pos := A.t_pos
  --> t_pos : 0 < A.t
  rw [single, ← add_sub_assoc, ← add_assoc, mul_sub, mul_add, mul_add]
  --> ⊢ (L fun x => marks_single x) = A.t * (… - marks_mu) + A.t * ∑ r ∈ range (marks_rules 0), share A 0 r * (1 - A.t⁻¹) + A.t * ∑ r ∈ range (marks_rules 1), -share A 1 r / A.t - A.t * ∑ r ∈ range (marks_rules 2), wave A A 0 r
  simp only [marks_single, read_add, read_sub, read_sum, read_const_mul, read_div, mul_sum, neg_div,
    sum_neg_distrib, mul_neg, ← sub_eq_add_neg]
  refine congrArg₂ _ (congrArg₂ _ (congrArg₂ _ ?_ (sum_congr rfl fun r hr => ?_))
    (sum_congr rfl fun r hr => ?_)) (sum_congr rfl fun r hr => ?_)
  --> ⊢ ((L fun k => marks_term k 1 2 2 0 0 0) / 2 - marks_mu * L fun k => marks_term k 0 0 0 ((2 * 1 + if 0 = 2 then 1 else 0) + if 0 = 2 then 1 else 0) 0 0) = …
  · rw [term (by omega), byKey_term (by omega) (by omega)]
    --> ⊢ monomials X 0 τ 0 1 2 2 0 0 0 / 2 - marks_mu * (A.t ^ 1 * contract 0 (A.mark 0) (A.mark 0) 0) = …
    simp [monomials, X, A.mark_zero, sq]
    --> ⊢ τ⁻¹ * (τ⁻¹ * contract 1 (A.mark 2) (A.mark 2) 0) / 2 - marks_mu * τ ^ 2 = τ ^ 2 * (contract 1 (A.mark 2) (A.mark 2) 0 / (2 * (τ ^ 2) ^ 2) - marks_mu)
    field_simp
  --> r : ℕ;  hr : r ∈ range (marks_rules 0)  ⊢ (long)
  · have := h.sums 0 two_pos r (mem_range.1 hr)
    --> this : marks_index 0 r 0 ≤ marks_last ∧ marks_index 0 r 1 ≤ marks_last ∧ marks_power 0 r 0 < marks_degree ∧ markRank (marks_index 0 r 0) = marks_level 0 r ∧ markRank (marks_index 0 r 1) = marks_level 0 r
    --> ⊢ (long)
    have := markRank_lt (marks_index 0 r 0)
    --> this : markRank (marks_index 0 r 0) < 3  ⊢ (long)
    rw [term (by omega), term (by omega), share, multiplier, contract_smul_left]
    field_simp
    --> ⊢ marks_coeff 0 r 0 * contract (marks_level 0 r) (A.mark (marks_index 0 r 0)) (A.mark (marks_index 0 r 1)) 0 * (A.t ^ (marks_power 0 r 0 + 1) - A.t ^ (marks_power 0 r 0 + 0)) = marks_coeff 0 r 0 * contract (marks_level 0 r) (A.mark (marks_index 0 r 0)) (A.mark (marks_index 0 r 1)) 0 * A.t ^ marks_power 0 r 0 * (A.t - 1)
    ring
  --> r : ℕ;  hr : r ∈ range (marks_rules 1)
  --> ⊢ (marks_coeff 1 r 0 * L fun k => marks_term k (marks_level 1 r) (marks_index 1 r 0) (marks_index 1 r 1) ((2 * (marks_power 1 r 0 + 0) + if marks_index 1 r 0 = 2 then 1 else 0) + if marks_index 1 r 1 = 2 then 1 else 0) 0 0) = A.t * (share A 1 r / A.t)
  · have := h.sums 1 one_lt_two r (mem_range.1 hr)
    --> this : marks_index 1 r 0 ≤ marks_last ∧ marks_index 1 r 1 ≤ marks_last ∧ marks_power 1 r 0 < marks_degree ∧ markRank (marks_index 1 r 0) = marks_level 1 r ∧ markRank (marks_index 1 r 1) = marks_level 1 r
    have := markRank_lt (marks_index 1 r 0)
    --> this : markRank (marks_index 1 r 0) < 3
    rw [term (by omega), share, multiplier, contract_smul_left, add_zero]
    --> ⊢ marks_coeff 1 r 0 * (A.t ^ marks_power 1 r 0 * contract (marks_level 1 r) (A.mark (marks_index 1 r 0)) (A.mark (marks_index 1 r 1)) 0) = A.t * (marks_coeff 1 r 0 * A.t ^ marks_power 1 r 0 * contract (marks_level 1 r) (A.mark (marks_index 1 r 0)) (A.mark (marks_index 1 r 1)) 0 / A.t)
    field_simp
  --> r : ℕ;  hr : r ∈ range (marks_rules 2)
  --> ⊢ (marks_origin r * L fun k => marks_term k (marks_rank (marks_wave_mark r 0)) (marks_wave_mark r 0) (marks_wave_mark r 1) ((2 * (marks_wave_power r 0 + marks_wave_power r 1 + 1) + if marks_wave_mark r 0 = 2 then 1 else 0) + if marks_wave_mark r 1 = 2 then 1 else 0) 0 0) = A.t * wave A A 0 r
  · have := h.wave_bounds (mem_range.1 hr)
    --> this : (marks_wave_mark r 0 ≤ marks_last ∧ marks_wave_power r 0 < marks_degree) ∧ marks_wave_mark r 1 ≤ marks_last ∧ marks_wave_power r 1 < marks_degree
    have : marks_rank (marks_wave_mark r 0) < 3 := markRank_lt _
    rw [term (by omega), wave, h.kernel_origin (mem_range.1 hr) (rank_feature ..) (rank_feature ..)]
    --> ⊢ marks_origin r * (A.t ^ … * contract (marks_rank (marks_wave_mark r 0)) (A.mark (marks_wave_mark r 0)) (A.mark (marks_wave_mark r 1)) 0) = A.t * (marks_origin r * contract (marks_rank (marks_wave_mark r 0)) (feature A (marks_index 2 r 0)) (feature A (marks_index 2 r 1)) 0)
    simp only [feature, marks_wave_mark, marks_wave_power, contract_smul_left, contract_smul_right]
    ring

/-- The tables for an ordered pair add up to half the interaction, plus the rules. -/
theorem read_ordered (h : MarksFacts) :
    byRate (‖z‖ ^ 2) (fun n => byRate (‖z‖ ^ 2) fun m =>
        pairTotal A B z (marks_ordered · · · · · · m (n + 1))) +
      byRate (‖z‖ ^ 2) (fun m => pairTotal A B z (marks_ordered · · · · · · m 0)) =
      byRate (‖z‖ ^ 2) split_floor_coeff / 2 + pair A B z := by
  have sizes := h.sizes
  --> sizes : marks_last % 3 = 2 ∧ 0 < marks_degree ∧ 2 * marks_last + 4 * marks_degree + marks_features < 1000
  have simple (m) : pairTotal A B z (marks_ordered · · · · · · m 0) =
      atPair A B z 3 (marks_last + 1) (marks_rules_at · m) :=
    total_restrict le_rfl (by omega) _
  have double (m n) : pairTotal A B z (marks_ordered · · · · · · m (n + 1)) =
      atPair A B z 1 1 fun key =>
        ∑ r ∈ range (marks_rules 3), marks_coeff 3 r m * marks_echo key r n :=
    total_restrict (by omega) (by omega) _
  simp only [simple, double, marks_rules_at, pair, field, read_add, read_sub, read_sum,
    read_const_mul, read_mul_const, read_div, sum_add_distrib]
  rw [add_comm]
  simp only [← add_assoc, ← add_sub_assoc, add_left_inj]
  refine congrArg₂ _ (congrArg₂ _ (congrArg₂ _ ?_ (sum_congr rfl fun r hr => ?_))
    (sum_congr rfl fun r hr => ?_)) (sum_congr rfl fun r hr => read_kernel A B z h (mem_range.1 hr))
  --> ⊢ (… * (atPair A B z 3 (marks_last + 1)) fun k => marks_term k 0 0 0 0 0 0) = (byRate (‖z‖ ^ 2)) split_floor_coeff / 2
  · read_with [byKey_term]
    --> ⊢ … * monomials (slots A B) z A.t B.t 0 0 0 0 0 0 = …
    simp [monomials, slots, A.mark_zero]
  --> r : ℕ;  hr : r ∈ range (marks_rules 0)
  --> ⊢ (marks_coeff 0 r 0 * (byRate (‖z‖ ^ 2)) (marks_profile 0 0) * (atPair A B z 3 (marks_last + 1)) fun k => marks_term k (marks_level 0 r) (marks_index 0 r 0) (marks_index 0 r 1) (marks_power 0 r 0) 0 0) = share A 0 r * (potential 0).toFun 0 (‖z‖ ^ 2)
  · obtain ⟨_, _, _, left, right⟩ := h.sums 0 two_pos r (mem_range.1 hr)
    --> left✝² : marks_index 0 r 0 ≤ marks_last;  left✝¹ : marks_index 0 r 1 ≤ marks_last
    --> left✝ : marks_power 0 r 0 < marks_degree;  left : markRank (marks_index 0 r 0) = marks_level 0 r
    --> right : markRank (marks_index 0 r 1) = marks_level 0 r
    have := markRank_lt (marks_index 0 r 0)
    --> this : markRank (marks_index 0 r 0) < 3
    read_with [byKey_term, monomials, slots, byRate_profile, share, multiplier, contract_smul_left,
      contract_full ((A.rank_mark _).trans left) ((A.rank_mark _).trans right) z]
    --> ⊢ marks_coeff 0 r 0 * (potential 0).toFun 0 (‖z‖ ^ 2) * (A.t ^ marks_power 0 r 0 * B.t ^ 0 * (‖z‖ ^ 2) ^ 0 * contract (marks_level 0 r) (A.mark (marks_index 0 r 0)) (A.mark (marks_index 0 r 1)) 0) = marks_coeff 0 r 0 * A.t ^ marks_power 0 r 0 * contract (marks_level 0 r) (A.mark (marks_index 0 r 0)) (A.mark (marks_index 0 r 1)) 0 * (potential 0).toFun 0 (‖z‖ ^ 2)
    ring
  --> r : ℕ;  hr : r ∈ range (marks_rules 1)
  --> ⊢ (marks_coeff 1 r 0 * (byRate (‖z‖ ^ 2)) fun k => (atPair A B z 3 (marks_last + 1)) fun k_1 => marks_weight k_1 (marks_index 1 r 1) 0 (marks_index 1 r 0) (marks_power 1 r 0) 0 0 k) = ((potential (marks_index 1 r 1 / 3)).weight marks_dim (marks_index 1 r 1 % 3)).toFun 0 (‖z‖ ^ 2) * (multiplier A 1 r).value z
  · have := h.sums 1 one_lt_two r (mem_range.1 hr)
    --> this : marks_index 1 r 0 ≤ marks_last ∧ marks_index 1 r 1 ≤ marks_last ∧ marks_power 1 r 0 < marks_degree ∧ markRank (marks_index 1 r 0) = marks_level 1 r ∧ markRank (marks_index 1 r 1) = marks_level 1 r
    read_with [read_weight, monomials, slots, multiplier, A.mark_zero, contract_scalar_left,
      value_smul, ite_true]
    --> ⊢ marks_coeff 1 r 0 * (… * (A.t ^ marks_power 1 r 0 * B.t ^ 0 * (‖z‖ ^ 2) ^ 0 * (1 * (A.mark (marks_index 1 r 0)).value z))) = ((potential (marks_index 1 r 1 / 3)).weight marks_dim (marks_index 1 r 1 % 3)).toFun 0 (‖z‖ ^ 2) * (marks_coeff 1 r 0 * A.t ^ marks_power 1 r 0 * (A.mark (marks_index 1 r 0)).value z)
    ring

/-- Form 0 is the inequality for two labels. -/
theorem pair_nonneg (h : MarksFacts) (test : Tested 0) :
    0 ≤ byRate (‖z‖ ^ 2) split_floor_coeff + (pair A B z + pair B A (-z)) := by
  have nonneg := test (slots A B) z A.t ⟨A.t_pos.le, A.t_le⟩ B.t ⟨B.t_pos.le, B.t_le⟩
    fun α _ => rank_slots A B α
  --> nonneg : 0 ≤ ∑ m ∈ range (form_rates 0), (total 3 (form_size 0) (form_size 0) (form_degree 0 0) (form_degree 0 1) (monomials (slots A B) z A.t B.t) fun x1 x2 x3 x4 x5 x6 => form_coeff 0 x1 x2 x3 x4 x5 x6 m) * Real.exp (-form_rate 0 m * ‖z‖ ^ 2)
  simp only [form_coeff, form_size, form_degree, form_rates, form_rate, ↓reduceIte,
    pairTotal_symmetrise] at nonneg
  --> nonneg : 0 ≤ ∑ x ∈ range ((marks_rates + 1) * marks_rates), ((pairTotal A B z fun q i j a b p => marks_ordered q i j a b p (x % marks_rates) (x / marks_rates)) + pairTotal B A (-z) fun q i j a b p => marks_ordered q i j a b p (x % marks_rates) (x / marks_rates)) * Real.exp (-(marks_rate (x % marks_rates) + if x / marks_rates = 0 then 0 else marks_rate (x / marks_rates - 1)) * ‖z‖ ^ 2)
  rw [sum_range_mul_div_mod _ fun n m => (pairTotal A B z (marks_ordered · · · · · · m n) +
    pairTotal B A (-z) (marks_ordered · · · · · · m n)) *
      Real.exp (-(marks_rate m + if n = 0 then 0 else marks_rate (n - 1)) * ‖z‖ ^ 2),
    sum_range_succ'] at nonneg
  have first := read_ordered A B z h
  --> first : (((byRate (‖z‖ ^ 2)) fun n => (byRate (‖z‖ ^ 2)) fun m => pairTotal A B z fun x1 x2 x3 x4 x5 x6 => marks_ordered x1 x2 x3 x4 x5 x6 m (n + 1)) + (byRate (‖z‖ ^ 2)) fun m => pairTotal A B z fun x1 x2 x3 x4 x5 x6 => marks_ordered x1 x2 x3 x4 x5 x6 m 0) = (byRate (‖z‖ ^ 2)) split_floor_coeff / 2 + pair A B z
  have second := read_ordered B A (-z) h
  --> second : (((byRate (‖-z‖ ^ 2)) fun n => (byRate (‖-z‖ ^ 2)) fun m => pairTotal B A (-z) fun x1 x2 x3 x4 x5 x6 => marks_ordered x1 x2 x3 x4 x5 x6 m (n + 1)) + (byRate (‖-z‖ ^ 2)) fun m => pairTotal B A (-z) fun x1 x2 x3 x4 x5 x6 => marks_ordered x1 x2 x3 x4 x5 x6 m 0) = (byRate (‖-z‖ ^ 2)) split_floor_coeff / 2 + pair B A (-z)
  simp only [byRate_apply, norm_neg, Nat.add_one_ne_zero, ↓reduceIte, add_zero, Nat.add_sub_cancel,
    neg_add, add_mul, Real.exp_add, sum_add_distrib, sum_mul, mul_assoc] at nonneg first second ⊢
  --> first : ∑ x ∈ range marks_rates, ∑ x_1 ∈ range marks_rates, (pairTotal A B z fun x1 x2 x3 x4 x5 x6 => marks_ordered x1 x2 x3 x4 x5 x6 x_1 (x + 1)) * (Real.exp (-marks_rate x_1 * ‖z‖ ^ 2) * Real.exp (-marks_rate x * ‖z‖ ^ 2)) + ∑ m ∈ range marks_rates, (pairTotal A B z …) * Real.exp (-marks_rate m * ‖z‖ ^ 2) = (∑ m ∈ range marks_rates, split_floor_coeff m * Real.exp (-marks_rate m * ‖z‖ ^ 2)) / 2 + pair A B z
  --> second : ∑ x ∈ range marks_rates, ∑ x_1 ∈ range marks_rates, (pairTotal B A (-z) fun x1 x2 x3 x4 x5 x6 => marks_ordered x1 x2 x3 x4 x5 x6 x_1 (x + 1)) * (Real.exp (-marks_rate x_1 * ‖z‖ ^ 2) * Real.exp (-marks_rate x * ‖z‖ ^ 2)) + ∑ m ∈ range marks_rates, (pairTotal B A (-z) …) * Real.exp (-marks_rate m * ‖z‖ ^ 2) = (∑ m ∈ range marks_rates, split_floor_coeff m * Real.exp (-marks_rate m * ‖z‖ ^ 2)) / 2 + pair B A (-z)
  --> ⊢ 0 ≤ ∑ m ∈ range marks_rates, split_floor_coeff m * Real.exp (-marks_rate m * ‖z‖ ^ 2) + (pair A B z + pair B A (-z))
  linarith

/-- **Stability** for the certificate's pair interaction. -/
theorem stable (h : MarksFacts) (hd : 2 ≤ marks_dim) (test : ∀ f < 4, Tested f) {N : ℕ}
    {ψ : Config marks_dim N → ℝ} (hψ : ContDiff ℝ (⊤ : ℕ∞) ψ) (hc : HasCompactSupport ψ)
    (norm : ∫ x, ψ x ^ 2 = 1) :
    N * marks_mu ≤ meanEnergy (pairEnergy fun z => byRate (‖z‖ ^ 2) split_floor_coeff) ψ :=
  (h.isSound (by omega) (test 1 (by omega)) (test 3 (by omega))).le_meanEnergy hd
    (Continuous.locallyIntegrable (by simp only [byRate_apply]; /-> ⊢ Continuous fun x3 => ∑ m ∈ range marks_rates, split_floor_coeff m * Real.exp (-marks_rate m * ‖x3‖ ^ 2) -/ fun_prop))
    (single_nonneg · h (test 2 (by omega))) (pair_nonneg · · · h (test 0 (by omega))) hψ hc norm

end MarksFacts

end Jellium

end Marks.Stability

section Marks.Bound

/-! # The quantum lower bound from its certificate

Electrostatics replaces the Coulomb energy by a constant plus a pair interaction that is a sum of
Gaussians, and the marks bound the energy of particles that have only this interaction. -/

open Finset Numerics

namespace Jellium

/-- The test of positivity applies to our four forms. -/
theorem FormsFacts.tested (h : FormsFacts) {f : ℕ} (hf : f < 4) : MarksFacts.Tested f := by
  refine fun X z t₁ h₁ t₂ h₂ hX => (h.nonneg (d := marks_dim) rfl hf z h₁ h₂ hX).trans_eq ?_
  --> X : ℕ → Multipole marks_dim;  z : Point marks_dim;  t₁ : ℝ;  h₁ : t₁ ∈ Set.Icc 0 1;  t₂ : ℝ
  --> h₂ : t₂ ∈ Set.Icc 0 1;  hX : ∀ α < form_size f, (X α).rank = form_rank f α
  --> ⊢ ∑ α ∈ range (form_size f), ∑ α' ∈ range (form_size f), ∑ q ∈ range 3, kernel f ‖z‖ t₁ t₂ α α' q * Multipole.contract q (X α) (X α') z = ∑ m ∈ range (form_rates f), (Marks.total 3 (form_size f) (form_size f) (form_degree f 0) (form_degree f 1) (Marks.monomials X z t₁ t₂) fun x1 x2 x3 x4 x5 x6 => form_coeff f x1 x2 x3 x4 x5 x6 m) * Real.exp (-form_rate f m * ‖z‖ ^ 2)
  simp only [kernel, bivariate, Marks.total, Marks.monomials, sum_mul,
    sum_comm (t := range (form_rates f))]
  congr! 7
  --> a✝⁶ : x✝⁶ ∈ range (form_rates f);  a✝⁵ : x✝⁵ ∈ range (form_size f);  a✝⁴ : x✝⁴ ∈ range (form_size f)
  --> a✝³ : x✝³ ∈ range 3;  a✝² : x✝² ∈ range (form_degree f 0);  a✝¹ : x✝¹ ∈ range (form_degree f 1)
  --> a✝ : x✝ ∈ range 4
  --> ⊢ form_coeff f x✝³ x✝⁵ x✝⁴ x✝² x✝¹ x✝ x✝⁶ * (‖z‖ ^ 2) ^ x✝ * Real.exp (-form_rate f x✝⁶ * ‖z‖ ^ 2) * t₂ ^ x✝¹ * t₁ ^ x✝² * Multipole.contract x✝³ (X x✝⁵) (X x✝⁴) z = form_coeff f x✝³ x✝⁵ x✝⁴ x✝² x✝¹ x✝ x✝⁶ * (t₁ ^ x✝² * t₂ ^ x✝¹ * (‖z‖ ^ 2) ^ x✝ * Multipole.contract x✝³ (X x✝⁵) (X x✝⁴) z) * Real.exp (-form_rate f x✝⁶ * ‖z‖ ^ 2)
  ring

/-- **The lower bound**, for any cell and any numbers of up and down spins. -/
theorem MarksFacts.energyAtLeast (h : MarksFacts) (forms : FormsFacts) (split : SplitFacts)
    (bells : BellsFacts) {d : ℕ} (hd : split_dim = d) {e : Fin d → Point d} (he : 0 < cellVolume e)
    (up : ℕ → ℕ) {b : ℝ} (hb : b < marks_mu + split_bound (cellVolume e)) :
    EnergyAtLeast e up b := by
  subst hd
  --> e : Fin split_dim → Point split_dim
  refine split.energyAtLeast_of_stable bells rfl he (R := 0) (μ := marks_mu) le_rfl
    (fun N ψ hψ hc norm => ?_) up (by simpa)
  --> N : ℕ;  ψ : Config split_dim N → ℝ;  hψ : ContDiff ℝ (↑⊤) ψ;  hc : HasCompactSupport ψ
  --> norm : ∫ (x : Config split_dim N), ψ x ^ 2 = 1
  --> ⊢ marks_mu * ↑N ≤ meanEnergy (enthalpy (SplitFacts.floor split_dim) 0 0) ψ
  unfold enthalpy
  --> ⊢ marks_mu * ↑N ≤ meanEnergy (fun x => pairEnergy (SplitFacts.floor split_dim) x + 0 * coveredVolume 0 x) ψ
  simp only [zero_mul, add_zero, mul_comm marks_mu]
  --> ⊢ ↑N * marks_mu ≤ meanEnergy (fun x => pairEnergy (SplitFacts.floor split_dim) x) ψ
  exact h.stable forms.tasks.1 (fun _ => forms.tested) hψ hc norm

-- Left out here: 38 repetitive declarations (nonneg_of_psd, LatticeFacts, crystal, …, potentialLe).
end Jellium
end Marks.Bound
section Crystal.CycleFacts
open Numerics MeasureTheory
open scoped RealInnerProductSpace
namespace Jellium.Crystal
variable {t k l side : ℕ} {i : Site lattice_dim} {s : ℕ → Site lattice_dim}

/-- The assertions about the tree of paths. -/
structure CycleFacts : Prop extends CavityFacts where
  radii : 2 * site_leash ≤ cycle_window ∧ 2 * cycle_window < site_reach
  sites : ∀ t < path_leaves, ∀ k < path_length t + 1,
    path_site t k < site_count ∧ site_distance (path_site t k) ≤ cycle_window
  anchor : ∀ t < path_leaves,
    path_anchor t ≤ path_length t ∧ path_site t (path_anchor t) = site_origin
  root : path_length path_root = 0
  children : ∀ t < path_root + 1, t < path_leaves ∨ ∀ n < site_count, path_allows t n = 0 ∨
    path_child t n < t ∧ path_length (path_child t n) = path_length t + 1 ∧
      path_step (path_child t n) (path_length t) = n ∧
      ∀ k < path_length t, path_step (path_child t n) k = path_step t k

/-- The sites of path number `t`. -/
def testedPath (t k : ℕ) : Site lattice_dim := numberedSite (path_site t k)

/-- One of each two opposite steps that an exchange could make. -/
def forwardSteps : Set (Site lattice_dim) :=
  {i | IsNumbered i ∧ site_is_step (siteNumber i) ≠ 0 ∧ siteNumber i < site_origin}

theorem IsItinerary.isNumbered (h : IsItinerary crystal forwardSteps s) (k : ℕ) :
    IsNumbered (s k) :=
  (h.mem k).elim And.left fun h => neg_neg (s k) ▸ h.1.neg

theorem IsItinerary.allows (h : IsItinerary crystal forwardSteps s)
    (starts : ∀ k < path_length t, path_step t k = siteNumber (s k)) :
    path_allows t (siteNumber (s (path_length t))) ≠ 0 := by
  have num := h.isNumbered
  --> num : ∀ (k : ℕ), IsNumbered (s k)
  have step (k) : site_is_step (siteNumber (s k)) ≠ 0 :=
    (h.mem k).elim (·.2.1) fun h => (num k).is_step.2 (by simpa using h.1.is_step.1 h.2.1)
  rw [path_allows, ite_eq_right (step _)]
  --> ⊢ (if path_length t = 0 then if siteNumber (s (path_length t)) < site_origin then 1 else 0 else if site_distance (siteNumber (s (path_length t))) ≤ 1.000001 * site_distance (path_step t 0) ∧ (path_length t ≠ 1 ∨ siteNumber (s (path_length t)) ≠ path_step t 0) ∧ siteNumber (s (path_length t)) + path_step t (path_length t - 1) ≠ 2 * site_origin then 1 else 0) ≠ 0
  generalize path_length t = n at *
  --> n : ℕ;  starts : ∀ k < n, path_step t k = siteNumber (s k)
  --> ⊢ (if n = 0 then if siteNumber (s n) < site_origin then 1 else 0 else if site_distance (siteNumber (s n)) ≤ … ∧ (n ≠ 1 ∨ siteNumber (s n) ≠ path_step t 0) ∧ siteNumber (s n) + path_step t (n - 1) ≠ 2 * site_origin then 1 else 0) ≠ 0
  rcases n with _ | n
  --> starts : ∀ k < 0, path_step t k = siteNumber (s k)
  --> ⊢ (if 0 = 0 then if siteNumber (s 0) < site_origin then 1 else 0 else if site_distance (siteNumber (s 0)) ≤ … ∧ (0 ≠ 1 ∨ siteNumber (s 0) ≠ path_step t 0) ∧ siteNumber (s 0) + path_step t (0 - 1) ≠ 2 * site_origin then 1 else 0) ≠ 0
  · simp [h.first_mem.2.2]
  --> starts : ∀ k < n + 1, path_step t k = siteNumber (s k)
  --> ⊢ (if n + 1 = 0 then if siteNumber (s (n + 1)) < site_origin then 1 else 0 else if site_distance (siteNumber (s (n + 1))) ≤ … ∧ (n + 1 ≠ 1 ∨ siteNumber (s (n + 1)) ≠ path_step t 0) ∧ siteNumber (s (n + 1)) + path_step t (n + 1 - 1) ≠ 2 * site_origin then 1 else 0) ≠ 0
  rw [ite_eq_right n.succ_ne_zero, starts 0 n.succ_pos, Nat.add_sub_cancel, starts n n.lt_succ_self]
  --> ⊢ (if … ≤ 1.000001 * site_distance (siteNumber (s 0)) ∧ (n + 1 ≠ 1 ∨ siteNumber (s (n + 1)) ≠ siteNumber (s 0)) ∧ siteNumber (s (n + 1)) + siteNumber (s n) ≠ 2 * site_origin then 1 else 0) ≠ 0
  refine ite_ne_right_iff.2 ⟨⟨?_, ?_, ?_⟩, one_ne_zero⟩
  --> ⊢ site_distance (siteNumber (s (n + 1))) ≤ 1.000001 * site_distance (siteNumber (s 0))
  · simp only [site_distance_eq, (num _).site_eq]
    --> ⊢ ‖(sitePos crystal) (s (n + 1))‖ ≤ 1.000001 * ‖(sitePos crystal) (s 0)‖
    linarith [h.first_longest (n + 1), norm_nonneg (sitePos crystal (s 0))]
  --> ⊢ n + 1 ≠ 1 ∨ siteNumber (s (n + 1)) ≠ siteNumber (s 0)
  · exact not_or_of_imp fun one => by rw [one]; /-> one : n + 1 = 1  ⊢ siteNumber (s 1) ≠ siteNumber (s 0) -/ exact mt ((num 1).number_inj (num 0)).1 h.turn
  --> ⊢ siteNumber (s (n + 1)) + siteNumber (s n) ≠ 2 * site_origin
  · have := mt ((num _).number_inj (num n).neg).1 (h.onward n)
    --> this : ¬siteNumber (s (n + 1)) = siteNumber (-s n)
    have := (num n).number_neg
    --> this : siteNumber (-s n) + siteNumber (s n) = site_origin + site_origin
    omega

namespace CycleFacts

variable (h : CycleFacts)
include h

theorem mem_window : i ∈ siteBall cycle_window ↔ ‖sitePos crystal i‖ ≤ cycle_window :=
  h.mem_siteBall (by linarith [h.leash.1, h.radii.1, h.radii.2])

theorem zero_mem : 0 ∈ siteBall cycle_window :=
  h.mem_window.2 (by rw [map_zero, norm_zero]; /-> ⊢ 0 ≤ cycle_window -/ linarith [h.leash.1, h.radii.1])

theorem path_mem (ht : t < path_leaves) (hk : k ≤ path_length t) :
    testedPath t k ∈ siteBall cycle_window :=
  h.mem_window.2 ((site_distance_eq _).ge.trans (h.sites t ht k (by omega)).2)

theorem path_site_eq (ht : t < path_leaves) (hk : k ≤ path_length t) :
    path_site t k = siteNumber (testedPath t k) :=
  (siteNumber_numberedSite (h.sites t ht k (by omega)).1).symm

/-- The difference of two sites of a path has a number. -/
theorem path_sub (ht : t < path_leaves) (hk : k ≤ path_length t) (hl : l ≤ path_length t) :
    IsNumbered (testedPath t k - testedPath t l) ∧ path_site t k + site_origin - path_site t l =
      siteNumber (testedPath t k - testedPath t l) := by
  have num : IsNumbered (testedPath t k - testedPath t l) := h.isNumbered <| by
    --> ⊢ ‖(sitePos crystal) (testedPath t k - testedPath t l)‖ < site_reach
    grw [map_sub, norm_sub_le, h.mem_window.1 (h.path_mem ht hk), h.mem_window.1 (h.path_mem ht hl)]
    --> ⊢ cycle_window + cycle_window < site_reach
    linarith [h.radii.2]
  rw [h.path_site_eq ht hk, h.path_site_eq ht hl]
  --> ⊢ … ∧ siteNumber (testedPath t k) + site_origin - siteNumber (testedPath t l) = …
  exact ⟨num, (isNumbered_numberedSite _).number_sub (isNumbered_numberedSite _) num⟩

theorem step_eq (ht : t < path_leaves) (hk : k < path_length t) :
    numberedSite (path_step t k) = testedPath t (k + 1) - testedPath t k :=
  have ⟨num, eq⟩ := h.path_sub ht hk hk.le
  (congrArg _ eq).trans num.site_eq

theorem unavoidable :
    Unavoidable crystal crystalSpin site_leash forwardSteps path_leaves path_length testedPath where
  steps i ne same short := by
    --> ⊢ i ∈ forwardSteps ∨ -i ∈ forwardSteps
    have num := isNumbered_of_mem (h.mem_window.2 (short.trans h.radii.1))
    --> num : IsNumbered i
    rcases lt_or_gt_of_ne (mt num.number_eq_origin.1 ne) with lt | gt
    --> lt : siteNumber i < site_origin
    · exact .inl ⟨num, num.is_step.2 ⟨ne, same, short⟩, lt⟩
    --> gt : site_origin < siteNumber i
    · exact .inr ⟨num.neg, num.neg.is_step.2 (by simp [*]), by linarith [num.number_neg]⟩
  origin t ht := ⟨_, (h.anchor t ht).1, by
    --> ⊢ testedPath t (path_anchor t) = 0
    rw [testedPath, (h.anchor t ht).2, site_origin_eq, IsNumbered.zero.site_eq]⟩
  starts s hs := by
    -- The first node of the tree with which the cycle starts is a leaf.
    --> ⊢ ∃ t < path_leaves, ∀ k < path_length t, testedPath t (k + 1) - testedPath t k = s k
    obtain ⟨t, ⟨ht, starts⟩, first⟩ := wellFounded_lt.has_min
      {t | t < path_root + 1 ∧ ∀ k < path_length t, path_step t k = siteNumber (s k)}
      ⟨path_root, by simp [h.root]⟩
    --> t : ℕ
    --> first : ∀ x ∈ {t | t < path_root + 1 ∧ ∀ k < path_length t, path_step t k = siteNumber (s k)}, ¬x < t
    --> ht : t < path_root + 1;  starts : ∀ k < path_length t, path_step t k = siteNumber (s k)
    rcases h.children t ht with leaf | child
    --> leaf : t < path_leaves
    · exact ⟨t, leaf, fun k hk => by
        --> k : ℕ;  hk : k < path_length t
        rw [← h.step_eq leaf hk, starts k hk, (hs.isNumbered k).site_eq]⟩
    --> child : ∀ n < site_count, path_allows t n = 0 ∨ path_child t n < t ∧ path_length (path_child t n) = path_length t + 1 ∧ path_step (path_child t n) (path_length t) = n ∧ ∀ k < path_length t, path_step (path_child t n) k = path_step t k
    obtain ⟨lt, length, last, same⟩ :=
      (child _ (hs.isNumbered _).lt).resolve_left (hs.allows starts)
    --> lt : path_child t (siteNumber (s (path_length t))) < t
    --> length : path_length (path_child t (siteNumber (s (path_length t)))) = path_length t + 1
    --> last : path_step (path_child t (siteNumber (s (path_length t)))) (path_length t) = siteNumber (s (path_length t))
    --> same : ∀ k < path_length t, path_step (path_child t (siteNumber (s (path_length t)))) k = path_step t k
    exact absurd lt <| first _ ⟨lt.trans ht, length ▸
      Nat.forall_lt_succ_right.2 ⟨fun k hk => (same k hk).trans (starts k hk), last⟩⟩

theorem threshold_eq (ht : t < path_leaves) : path_threshold t = ∑ k ∈ .range (path_length t),
    ‖sitePos crystal (testedPath t (k + 1) - testedPath t k)‖ ^ 2 / 2 :=
  Finset.sum_congr rfl fun k hk => by rw [site_distance_eq, h.step_eq ht (Finset.mem_range.1 hk)]

theorem isObservable_progress (ht : t < path_leaves) (hs : side < 2) :
    IsObservable (siteBall cycle_window) (progress crystal (testedPath t) (path_length t) side)
      (path_gradient t side) := by
  refine (congrArg (IsObservable _ _)
    (Finset.sum_congr rfl fun k hk => Finset.sum_congr rfl fun l hl => ?_)).mp
    (isObservable_linear (site := fun k => testedPath t (k + side))
      (fun k hk => h.path_mem ht (by omega)) _ _)
  --> k : ℕ;  hk : k ∈ Finset.range (path_length t);  l : ℕ;  hl : l ∈ Finset.range (path_length t)
  --> ⊢ (if testedPath t (k + side) = testedPath t (l + side) then ⟪(-1) ^ side • (sitePos crystal) (testedPath t (k + 1) - testedPath t k), (-1) ^ side • (sitePos crystal) (testedPath t (l + 1) - testedPath t l)⟫ else 0) = if path_site t (k + side) = path_site t (l + side) then ∑ c ∈ Finset.range lattice_dim, site_position (path_step t k) c * site_position (path_step t l) c else 0
  rw [Finset.mem_range] at hk hl
  --> hk : k < path_length t;  hl : l < path_length t  ⊢ (fun l => if … then … else 0) l = (fun l => …) l
  beta_reduce
  --> ⊢ (if … then … else 0) = …
  rw [h.path_site_eq ht (by omega), h.path_site_eq ht (by omega)]
  --> ⊢ … = if siteNumber (testedPath t (k + side)) = siteNumber (testedPath t (l + side)) then … else 0
  refine if_congr ((isNumbered_numberedSite _).number_inj (isNumbered_numberedSite _)).symm ?_ rfl
  --> ⊢ ⟪(-1) ^ side • (sitePos crystal) (testedPath t (k + 1) - testedPath t k), (-1) ^ side • (sitePos crystal) (testedPath t (l + 1) - testedPath t l)⟫ = ∑ c ∈ Finset.range lattice_dim, site_position (path_step t k) c * site_position (path_step t l) c
  rw [real_inner_smul_left, inner_smul_right, ← mul_assoc, ← mul_pow, real_inner_comm]
  --> ⊢ (-1 * -1) ^ side * ⟪…, (sitePos crystal) (testedPath t (k + 1) - testedPath t k)⟫ = …
  simp [Finset.sum_range, site_position_eq, h.step_eq ht hk, h.step_eq ht hl, PiLp.inner_apply]

/-- The total price of telling the electrons apart, from the prices of the single tests. -/
theorem canIdentify {Ω : Type*} [MeasurableSpace Ω] {P : Measure Ω}
    {u : Ω → Site lattice_dim → Point lattice_dim} {c₁ l₁ : ℝ} {c₂ l₂ c₃ l₃ : ℕ → ℝ}
    (bounded : Affords P u (siteBall cycle_window) (fun v _ => ‖v 0‖ ≤ site_leash) c₁ l₁)
    (pairs : ∀ i ∈ forwardSteps, i ∈ siteBall cycle_window → Affords P u (siteBall cycle_window)
      (fun v w => bond crystal i v ≠ -bond crystal i w) (c₂ (siteNumber i)) (l₂ (siteNumber i)))
    (paths : ∀ t < path_leaves, Affords P u (siteBall cycle_window)
      (fun v w => ¬Follows crystal (testedPath t) (path_length t) v w) (c₃ t) (l₃ t)) :
    CanIdentify P u crystal crystalSpin (siteBall cycle_window) site_leash
      (c₁ + ∑ n ∈ .range site_origin, (if site_is_step n = 0 then 0 else c₂ n) +
        ∑ t ∈ .range path_leaves, c₃ t)
      (l₁ + ∑ n ∈ .range site_origin, (if site_is_step n = 0 then 0 else l₂ n) +
        ∑ t ∈ .range path_leaves, l₃ t) := by
  refine h.unavoidable.canIdentify bounded ?_ (by
    --> ⊢ Affords P u (siteBall cycle_window) (fun v w => ∀ t < path_leaves, ¬Follows crystal (testedPath t) (path_length t) v w) (∑ t ∈ Finset.range path_leaves, c₃ t) (∑ t ∈ Finset.range path_leaves, l₃ t)
    simpa only [Finset.mem_range] using Affords.all fun t ht => paths t (Finset.mem_range.1 ht))
  --> ⊢ Affords P u (siteBall cycle_window) (fun v w => ∀ i ∈ forwardSteps, bond crystal i v ≠ -bond crystal i w) (∑ n ∈ Finset.range site_origin, …) (∑ n ∈ Finset.range site_origin, …)
  simp only [Finset.sum_ite, Finset.sum_const_zero, zero_add]
  --> ⊢ Affords P u (siteBall cycle_window) … (∑ x ∈ Finset.range site_origin with ¬site_is_step x = 0, c₂ x) (∑ x ∈ Finset.range site_origin with ¬site_is_step x = 0, l₂ x)
  refine (Affords.all (Q := fun n v w =>
    bond crystal (numberedSite n) v ≠ -bond crystal (numberedSite n) w)
    fun n hn => ?_).imp fun v w all _ i hi => hi.1.site_eq ▸ all _ (by simpa using hi.2.symm)
  --> n : ℕ;  hn : n ∈ {x ∈ Finset.range site_origin | ¬site_is_step x = 0}
  --> ⊢ Affords P u (siteBall cycle_window) (fun v w => bond crystal (numberedSite n) v ≠ -bond crystal (numberedSite n) w) (c₂ n) (l₂ n)
  rw [Finset.mem_filter, Finset.mem_range] at hn
  --> hn : n < site_origin ∧ ¬site_is_step n = 0
  obtain ⟨i, num, rfl⟩ : ∃ i, IsNumbered i ∧ siteNumber i = n :=
    ⟨_, isNumbered_numberedSite n, siteNumber_numberedSite (hn.1.trans_le (Nat.div_le_self ..))⟩
  --> ⊢ Affords P u (siteBall cycle_window) (fun v w => bond crystal (numberedSite (siteNumber i)) v ≠ -bond crystal (numberedSite (siteNumber i)) w) (c₂ (siteNumber i)) (l₂ (siteNumber i))
  obtain ⟨-, -, short⟩ := num.is_step.1 hn.2
  --> short : ‖(sitePos crystal) i‖ ≤ 2 * site_leash
  rw [num.site_eq]
  --> ⊢ Affords P u (siteBall cycle_window) (fun v w => bond crystal i v ≠ -bond crystal i w) (c₂ (siteNumber i)) (l₂ (siteNumber i))
  exact pairs i ⟨num, hn.symm⟩ (h.mem_window.2 (short.trans h.radii.1))

/-- **The upper bound** from any trial state on the certificate's lattice, whose sites are
independent beyond the distance `range`. -/
theorem energyBelow {Ω : Type*} [MeasurableSpace Ω] {P : Measure Ω} [IsProbabilityMeasure P]
    {u : Ω → Site lattice_dim → Point lattice_dim} {e : Fin lattice_dim → Point lattice_dim}
    {D : Set (Site lattice_dim)} {T range cost loss q V b : ℝ} (state : IsCrystalState P u D T)
    (hD : ∀ i ∈ D, ‖sitePos crystal i‖ ≤ range) (room : range + 2 * cycle_window ≤ cavity_radius)
    (tests : CanIdentify P u crystal crystalSpin (siteBall cycle_window) site_leash cost loss)
    (hV : PotentialLe P u crystal (siteBall cavity_radius) site_leash q V)
    (he : 0 < cellVolume e) (hq : q = lattice_volume / cellVolume e)
    (spare : 0 < 1 - loss - q) (hb : (T + cost + V) / q < b) : EnergyBelow e (· / 2) b := by
  obtain rfl : q = filling crystal e := by rwa [filling, h.volume_eq]
  refine tests.energyBelow state h.dim_mem h.volume_pos he h.zero_mem
    (sub_pos.1 spare) (fun i out j hj k hk mem => (h.lt_norm out).not_ge ?_) hV
    ((div_lt_iff₀' (div_pos h.volume_pos he)).1 hb)
  --> i : Site lattice_dim;  out : i ∉ siteBall cavity_radius;  j : Site lattice_dim
  --> hj : j ∈ siteBall cycle_window;  k : Site lattice_dim;  hk : k ∈ siteBall cycle_window
  --> mem : i + (j - k) ∈ D  ⊢ ‖(sitePos crystal) i‖ ≤ cavity_radius
  grw [← room, two_mul]
  --> ⊢ ‖(sitePos crystal) i‖ ≤ range + (cycle_window + cycle_window)
  simpa using
    norm_sub_le_of_le (hD _ mem) (norm_sub_le_of_le (h.mem_window.1 hj) (h.mem_window.1 hk))

end CycleFacts

end Jellium.Crystal

end Crystal.CycleFacts

section Crystal.GaussFacts

/-! # The Gaussian upper bound from its certificate

The data describe a Gaussian crystal. The checker bounds its kinetic energy, its repulsions and the
prices of its tests, and `GaussFacts.energyBelow` adds them up. -/

open Numerics MeasureTheory Real Matrix
open scoped RealInnerProductSpace

namespace Jellium.Crystal

variable {d t side : ℕ} {i : Site lattice_dim}

/-- Newton's identities give the determinant and the inverse of `1 + x • S`. -/
theorem det_inv_one_add_smul (hd : d = 2 ∨ d = 3) (S : Matrix (Fin d) (Fin d) ℝ) (R : Fin d → ℝ)
    (x : ℝ) :
    letI p (n : ℕ) := (S ^ n).trace
    letI q (n : ℕ) := R ⬝ᵥ (S ^ n) *ᵥ R
    letI e := (p 1 ^ 2 - p 2) / 2
    (1 + x • S).det = 1 + x * (p 1 + x * (e + x * ((e * p 1 - p 1 * p 2 + p 3) / 3))) ∧
      R ⬝ᵥ (1 + x • S)⁻¹ *ᵥ R =
        (q 0 + x * (p 1 * q 0 - q 1 + x * (e * q 0 - p 1 * q 1 + q 2))) / (1 + x • S).det := by
  rw [inv_def, smul_mulVec, dotProduct_smul, Ring.inverse_eq_inv, smul_eq_mul, inv_mul_eq_div]
  --> ⊢ … ∧ R ⬝ᵥ (1 + x • S).adjugate *ᵥ R / (1 + x • S).det = …
  refine ⟨?_, congrArg (· / _) ?_⟩ <;> rcases hd with rfl | rfl
  --> S : Matrix (Fin 2) (Fin 2) ℝ;  R : Fin 2 → ℝ
  --> ⊢ (1 + x • S).det = 1 + x * ((fun n => (S ^ n).trace) 1 + x * (((fun n => (S ^ n).trace) 1 ^ 2 - (fun n => (S ^ n).trace) 2) / 2 + x * ((((fun n => (S ^ n).trace) 1 ^ 2 - (fun n => (S ^ n).trace) 2) / 2 * (fun n => (S ^ n).trace) 1 - (fun n => (S ^ n).trace) 1 * (fun n => (S ^ n).trace) 2 + (fun n => (S ^ n).trace) 3) / 3)))
  all_goals
    simp [det_fin_two, det_fin_three, adjugate_fin_two, adjugate_fin_three, pow_succ, trace,
      mul_apply, mulVec, dotProduct, Fin.sum_univ_three]
    ring

/-- The assertions about the Gaussian state. -/
structure GaussFacts : Prop extends CycleFacts where
  sizes : 0 < gauss_noise ∧ 0 ≤ gauss_range ∧ 3 * gauss_range < site_reach
  room : 2 * gauss_range + 2 * cycle_window ≤ cavity_radius
  ends : gauss_node 0 = 0 ∧ 0 < gauss_node gauss_panels
  nodes : ∀ j < gauss_panels, 0 ≤ gauss_node j ∧ gauss_node j < gauss_node (j + 1)
  steep : ∀ i < 2, 0 < gauss_steep i
  site_variance : ∀ k < lattice_dim, 0 < gauss_cov site_origin k k
  pair_variance : ∀ n < site_origin,
    site_is_step n = 0 ∨ 0 < gauss_along 1 n ∧ 0 < gauss_across_variance n
  path_variance :
    ∀ t < path_leaves, ∀ side < 2, 0 < gauss_path_variance t side ∧ 0 < path_threshold t

namespace GaussFacts

variable (h : GaussFacts)
include h

theorem mem_taps : i ∈ siteBall gauss_range ↔ ‖sitePos crystal i‖ ≤ gauss_range :=
  h.mem_siteBall (by linarith [h.sizes.2.1, h.sizes.2.2])

theorem mem_reach : i ∈ siteBall (2 * gauss_range) ↔ ‖sitePos crystal i‖ ≤ 2 * gauss_range :=
  h.mem_siteBall (by linarith [h.sizes.2.1, h.sizes.2.2])

/-- The state that the data describe. -/
noncomputable def state : GaussianCrystal lattice_dim where
  noise := gauss_noise
  kernel b i k c :=
    if ‖sitePos crystal i‖ ≤ gauss_range then gauss_kernel b (siteNumber i) k c else 0
  taps := siteBall gauss_range
  reach := siteBall (2 * gauss_range)
  noise_pos := h.sizes.1
  kernel_eq_zero _ _ out := funext₂ fun _ _ => ite_eq_right (mt h.mem_taps.2 out)
  zero_mem := h.mem_taps.2 (by simpa using h.sizes.2.1)
  sub_mem r hr r' hr' := h.mem_reach.2 <| by
    --> ⊢ ‖(sitePos crystal) (r - r')‖ ≤ 2 * gauss_range
    simpa [two_mul] using norm_sub_le_of_le (h.mem_taps.1 hr) (h.mem_taps.1 hr')

/-! ## The tables -/

theorem tap_eq (num : IsNumbered i) (b : ℕ) (k c : Fin lattice_dim) :
    gauss_tap b (siteNumber i) k c = h.state.kernel b i k c := by
  rw [gauss_tap, site_distance_eq, num.site_eq]
  --> ⊢ (if ‖(sitePos crystal) i‖ ≤ gauss_range then gauss_kernel b (siteNumber i) ↑k ↑c else 0) = h.state.kernel b i k c
  rfl

theorem overlap_eq (num : IsNumbered i) (b : ℕ) (k l : Fin lattice_dim) :
    gauss_overlap (siteNumber i) b k l = h.state.overlap b i k l := by
  rw [gauss_overlap, sum_siteBall, site_distance_eq, num.site_eq]
  --> ⊢ (if ‖(sitePos crystal) i‖ ≤ 2 * gauss_range then ∑ i_1 ∈ siteBall gauss_range, ∑ c ∈ Finset.range lattice_dim, gauss_tap 0 (siteNumber i_1) (↑k) c * gauss_tap b (siteNumber i_1 + siteNumber i - site_origin) (↑l) c else 0) = h.state.overlap b i k l
  split_ifs with near
  --> near : ‖(sitePos crystal) i‖ ≤ 2 * gauss_range  ⊢ … = h.state.overlap b i k l
  · refine Finset.sum_congr rfl fun r hr => ?_
    --> r : Site lattice_dim;  hr : r ∈ h.state.taps
    --> ⊢ ∑ c ∈ Finset.range lattice_dim, gauss_tap 0 (siteNumber r) (↑k) c * gauss_tap b (siteNumber r + siteNumber i - site_origin) (↑l) c = ∑ c, h.state.kernel 0 r k c * h.state.kernel b (r + i) l c
    have sum : IsNumbered (r + i) := h.isNumbered <| by
      --> ⊢ ‖(sitePos crystal) (r + i)‖ < site_reach
      grw [map_add, norm_add_le, h.mem_taps.1 hr]
      --> ⊢ gauss_range + ‖(sitePos crystal) i‖ < site_reach
      linarith [h.sizes.2.2]
    simp only [Finset.sum_range, (isNumbered_of_mem hr).number_add num sum, h.tap_eq sum,
      h.tap_eq (isNumbered_of_mem hr)]
  --> near : ¬‖(sitePos crystal) i‖ ≤ 2 * gauss_range  ⊢ 0 = h.state.overlap b i k l
  · exact (h.state.overlap_eq_zero (mt h.mem_reach.1 near) ..).symm

theorem cov_eq (num : IsNumbered i) (k l : Fin lattice_dim) :
    gauss_cov (siteNumber i) k l = h.state.cov i k l := by
  simp only [gauss_cov, gauss_unit, num.number_eq_origin, Fin.val_inj, h.overlap_eq num]
  --> ⊢ (gauss_noise ^ 2 * if i = 0 ∧ k = l then 1 else 0) + h.state.overlap 0 i k l = h.state.cov i k l
  rfl

theorem bond_eq (num : IsNumbered i) (k l : Fin lattice_dim) :
    gauss_bond (siteNumber i) k l = h.state.bondCov i k l := by
  simp only [gauss_bond, site_origin_eq, h.cov_eq num, h.cov_eq .zero]
  --> ⊢ 2 * h.state.cov 0 k l - h.state.cov i k l - h.state.cov i l k = h.state.bondCov i k l
  rfl

theorem kinetic_eq : gauss_kinetic = h.state.kinetic := by
  rw [gauss_kinetic, sum_siteBall]
  --> ⊢ (∑ i ∈ siteBall (2 * gauss_range), ∑ l ∈ Finset.range lattice_dim, ∑ k ∈ Finset.range lattice_dim, (gauss_tap 1 (siteNumber i) l k ^ 2 + ((gauss_unit (siteNumber i) k l - gauss_overlap (siteNumber i) 1 k l) / gauss_noise) ^ 2)) / 8 = h.state.kinetic
  refine congrArg (· / 8) (Finset.sum_congr rfl fun i hi => ?_)
  --> i : Site lattice_dim;  hi : i ∈ h.state.reach
  --> ⊢ … = ∑ l, ∑ k, (h.state.kernel 1 i l k ^ 2 + h.state.correction i l k ^ 2)
  have num := isNumbered_of_mem hi
  --> num : IsNumbered i
  simp only [Finset.sum_range, gauss_unit, num.number_eq_origin, Fin.val_inj, h.overlap_eq num,
    h.tap_eq num]
  --> ⊢ ∑ x, ∑ x_1, (h.state.kernel 1 i x x_1 ^ 2 + (((if i = 0 ∧ x_1 = x then 1 else 0) - h.state.overlap 1 i x_1 x) / gauss_noise) ^ 2) = …
  rfl

theorem power_eq (num : IsNumbered i) (p : ℕ) (k l : Fin lattice_dim) :
    gauss_power p (siteNumber i) k l = (h.state.bondCov i ^ p) k l := by
  induction p generalizing l <;> rw [gauss_power]
  --> ⊢ (if 0 = 0 then ↑(if ↑k = ↑l then 1 else 0) else ∑ c ∈ Finset.range lattice_dim, gauss_power (0 - 1) (siteNumber i) (↑k) c * gauss_bond (siteNumber i) c ↑l) = (h.state.bondCov i ^ 0) k l
  · simp [one_apply, Fin.val_inj]
  --> a✝ : ∀ (l : Fin lattice_dim), gauss_power n✝ (siteNumber i) ↑k ↑l = (h.state.bondCov i ^ n✝) k l
  --> ⊢ (if n✝ + 1 = 0 then ↑(if ↑k = ↑l then 1 else 0) else ∑ c ∈ Finset.range lattice_dim, gauss_power (n✝ + 1 - 1) (siteNumber i) (↑k) c * gauss_bond (siteNumber i) c ↑l) = (h.state.bondCov i ^ (n✝ + 1)) k l
  · simp [Finset.sum_range, pow_succ, mul_apply, h.bond_eq num, *]

theorem along_eq (num : IsNumbered i) (p : ℕ) : gauss_along p (siteNumber i) =
    sitePos crystal i ⬝ᵥ (h.state.bondCov i ^ p) *ᵥ sitePos crystal i := by
  simp only [gauss_along, Finset.sum_range, h.power_eq num, site_position_eq, num.site_eq]
  --> ⊢ ∑ x, ((sitePos crystal) i).ofLp x * ∑ x_1, (h.state.bondCov i ^ p) x x_1 * ((sitePos crystal) i).ofLp x_1 = …
  rfl

/-! ## Potential energy -/

theorem meanLe_repulsion (num : IsNumbered i) (ne : i ≠ 0) :
    MeanLe (whiteNoise _) (fun ζ => coulombKernel (bond crystal i (h.state.field ζ)))
      (gauss_repulsion (siteNumber i)) := by
  simp only [bond, h.state.field_sub]
  --> ⊢ MeanLe (whiteNoise lattice_dim) (fun ζ => coulombKernel ((sitePos crystal) i + normalPoint sample (h.state.coeffs i - h.state.coeffs 0) ζ)) (gauss_repulsion (siteNumber i))
  refine (isIsonormal_sample.meanLe_coulombKernel h.dim_mem.1 (h.state.map_bond_le ne) h.ends.1
    h.nodes h.ends.2 (sitePos crystal i)).trans (le_of_eq ?_)
  --> ⊢ 2 / √π * chordRule gauss_panels gauss_node (gaussianMean ((sitePos crystal) i) (gram ℝ …)) + ↑((normalDensity (h.state.noise ^ 2) 0).toNNReal ^ lattice_dim) * (2 / ↑(lattice_dim - 1) * (√π / gauss_node gauss_panels) ^ (lattice_dim - 1)) = gauss_repulsion (siteNumber i)
  have newton := det_inv_one_add_smul h.dim (h.state.bondCov i) (sitePos crystal i)
  have trace (p) : gauss_trace p (siteNumber i) = (h.state.bondCov i ^ p).trace := by
    simp only [gauss_trace, Finset.sum_range, h.power_eq num]
    --> ⊢ ∑ x, (h.state.bondCov i ^ p) x x = (h.state.bondCov i ^ p).trace
    rfl
  have distrib (c a x b y : ℝ) : c * (a * x + b * y) = c * a * x + c * b * y := by ring
  rw [h.state.gram_bond, NNReal.coe_pow, coe_toNNReal _ (normalDensity_nonneg ..)]
  --> ⊢ 2 / √π * chordRule gauss_panels gauss_node (gaussianMean ((sitePos crystal) i) (h.state.bondCov i)) + normalDensity (h.state.noise ^ 2) 0 ^ lattice_dim * … = gauss_repulsion (siteNumber i)
  simp only [chordRule, distrib]
  simp only [gaussianMean, newton, ← trace, ← h.along_eq num]
  rfl

theorem meanLe_near : MeanLe (whiteNoise _) (fun ζ => ∑ i ∈ (siteBall cavity_radius).erase 0,
    coulombKernel (bond crystal i (h.state.field ζ))) gauss_near := by
  rw [gauss_near, sum_siteBall, ← Finset.sum_erase (a := 0) _ (by simp [site_origin_eq])]
  --> ⊢ MeanLe (whiteNoise lattice_dim) … (∑ x ∈ (siteBall cavity_radius).erase 0, if siteNumber x = site_origin then 0 else gauss_repulsion (siteNumber x))
  refine .sum fun i hi => ?_
  --> i : Site lattice_dim;  hi : i ∈ (siteBall cavity_radius).erase 0
  --> ⊢ MeanLe (whiteNoise lattice_dim) (fun ζ => …) (if siteNumber i = site_origin then 0 else gauss_repulsion (siteNumber i))
  obtain ⟨ne, num⟩ := (Finset.mem_erase.1 hi).imp_right isNumbered_of_mem
  --> ne : i ≠ 0;  num : IsNumbered i
  simpa only [num.number_eq_origin, ite_eq_right ne] using h.meanLe_repulsion num ne

theorem meanLe_far (out : cavity_radius < ‖sitePos crystal i‖) :
    MeanLe (whiteNoise _) (fun ζ => cavity_quadratic * ‖h.state.field ζ i - h.state.field ζ 0‖ ^ 2 +
      cavity_quartic * ‖h.state.field ζ i - h.state.field ζ 0‖ ^ 4)
      gauss_far := by
  have far : i ∉ h.state.reach := mt h.mem_reach.1 (by linarith [h.room, h.leash.1, h.radii.1])
  have zero (k l) : h.state.cov i k l = 0 := by
    simp [GaussianCrystal.cov, h.state.overlap_eq_zero far, h.state.ne_zero_of_notMem far]
  simpa only [h.state.field_sub, ← gram_apply, h.state.gram_bond, GaussianCrystal.bondCov, of_apply,
    zero, sub_zero, gauss_far, gauss_apart, Finset.sum_range, site_origin_eq, h.cov_eq .zero] using
    isIsonormal_sample.meanLe_moments (h.state.coeffs i - h.state.coeffs 0) h.signs.1 h.signs.2

/-! ## Tests -/

theorem affords_leash : Affords (whiteNoise _) h.state.field (siteBall cycle_window)
    (fun v _ => ‖v 0‖ ≤ site_leash) (gauss_leash_price 0) (gauss_leash_price 1) := by
  have root : 0 < √lattice_dim := by have := h.dim_mem.1; /-> this : 2 ≤ lattice_dim -/ positivity
  have pos := div_pos h.leash.1 root
  --> pos : 0 < site_leash / √↑lattice_dim
  simp only [gauss_leash_price, Finset.sum_range]
  --> ⊢ Affords (whiteNoise lattice_dim) h.state.field (siteBall cycle_window) (fun v x => ‖v 0‖ ≤ site_leash) (∑ i, 2 * gauss_ask 0 0 1 (gauss_cov site_origin ↑i ↑i) (site_leash / √↑lattice_dim)) (∑ i, 2 * gauss_ask 1 0 1 (gauss_cov site_origin ↑i ↑i) (site_leash / √↑lattice_dim))
  refine (affords_norm_le pos.le fun k side _ => ?_).imp fun _ _ le _ => le.trans_eq (by field)
  --> k : Fin lattice_dim;  side : ℕ;  x✝ : side < 2
  --> ⊢ Affords (whiteNoise lattice_dim) h.state.field (siteBall cycle_window) (fun v x => (-1) ^ side * (v 0).ofLp k < site_leash / √↑lattice_dim) (gauss_ask 0 0 1 (gauss_cov site_origin ↑k ↑k) (site_leash / √↑lattice_dim)) (gauss_ask 1 0 1 (gauss_cov site_origin ↑k ↑k) (site_leash / √↑lattice_dim))
  let c : Point lattice_dim := .single k ((-1) ^ side)
  have observable : IsObservable (siteBall cycle_window)
      (fun v => ⟪c, v 0⟫ - site_leash / √lattice_dim) 1 := by
    simpa [c] using isObservable_linear (n := 1) (fun _ _ => h.zero_mem) (fun _ => c) _
  have normal : IsNormal (whiteNoise _) (⟪c, h.state.field · 0⟫) (gauss_cov site_origin k k) := by
    simpa [c, site_origin_eq, h.cov_eq .zero, mul_left_comm ((-1 : ℝ) ^ side), ← mul_pow] using
      h.state.isNormal_sum {()} 0 fun _ => c
  --> normal : IsNormal (whiteNoise lattice_dim) (fun x => ⟪c, h.state.field x 0⟫) (gauss_cov site_origin ↑k ↑k)
  have var := h.site_variance k k.2
  --> var : 0 < gauss_cov site_origin ↑k ↑k
  exact (observable.affords_normal normal var pos
    (div_pos (h.steep 0 two_pos) (sqrt_pos.2 var))).imp
    fun _ _ lt _ => by simpa [c, EuclideanSpace.inner_single_left] using lt

/-- The checker's prices pay for testing that a bond has not been reversed. -/
theorem affords_pair (hi : i ∈ forwardSteps) (mem : i ∈ siteBall cycle_window) :
    Affords (whiteNoise _) h.state.field (siteBall cycle_window)
      (fun v w => bond crystal i v ≠ -bond crystal i w)
      (gauss_pair_price 0 (siteNumber i)) (gauss_pair_price 1 (siteNumber i)) := by
  obtain ⟨num, step, lt⟩ := hi
  --> num : IsNumbered i;  step : site_is_step (siteNumber i) ≠ 0;  lt : siteNumber i < site_origin
  obtain ⟨hv, hv'⟩ := (h.pair_variance _ lt).resolve_left step
  --> hv : 0 < gauss_along 1 (siteNumber i);  hv' : 0 < gauss_across_variance (siteNumber i)
  let p (k : Fin lattice_dim) := gauss_sideways (siteNumber i) k
  let q : Point lattice_dim := .toLp 2 (gauss_across (siteNumber i) ·)
  have along := pow_one (h.state.bondCov i) ▸ (h.along_eq num 1).symm
  --> along : ((sitePos crystal) i).ofLp ⬝ᵥ h.state.bondCov i *ᵥ ((sitePos crystal) i).ofLp = gauss_along 1 (siteNumber i)
  have across : q ⬝ᵥ h.state.bondCov i *ᵥ q = gauss_across_variance (siteNumber i) := by
    simp only [gauss_across_variance, Finset.sum_range, h.bond_eq num]
    --> ⊢ … = ∑ x, gauss_across (siteNumber i) ↑x * ∑ x_1, h.state.bondCov i x x_1 * gauss_across (siteNumber i) ↑x_1
    rfl
  have project :
      q.ofLp = p - (sitePos crystal i ⬝ᵥ h.state.bondCov i *ᵥ p / gauss_along 1 (siteNumber i)) •
        (sitePos crystal i).ofLp := by
    simp only [q, gauss_across, Finset.sum_range, h.bond_eq num, site_position_eq, num.site_eq]
    --> ⊢ (fun x => gauss_sideways (siteNumber i) ↑x - (∑ x, ((sitePos crystal) i).ofLp x * ∑ x_1, h.state.bondCov i x x_1 * gauss_sideways (siteNumber i) ↑x_1) / gauss_along 1 (siteNumber i) * ((sitePos crystal) i).ofLp x) = …
    rfl
  have := h.state.affords_bond_ne h.zero_mem mem rfl along across
    (by simp [project, mulVec_sub, mulVec_smul, along, hv.ne']) hv hv'
    (div_pos (h.steep 1 one_lt_two) (sqrt_pos.2 hv))
  simp only [gauss_pair_price, site_distance_eq, num.site_eq, Finset.sum_range]
  rwa [EuclideanSpace.real_norm_sq_eq q] at this

theorem affords_path (ht : t < path_leaves) (hs : side < 2) :
    letI price kind :=
      gauss_ask kind 0 (path_gradient t side) (gauss_path_variance t side) (path_threshold t)
    Affords (whiteNoise _) h.state.field (siteBall cycle_window)
      (fun v _ => progress crystal (testedPath t) (path_length t) side v < 0)
      (price 0) (price 1) := by
  obtain ⟨var, pos⟩ := h.path_variance t ht side hs
  --> var : 0 < gauss_path_variance t side;  pos : 0 < path_threshold t
  rw [h.threshold_eq ht] at pos ⊢
  --> pos : 0 < ∑ k ∈ Finset.range (path_length t), ‖(sitePos crystal) (testedPath t (k + 1) - testedPath t k)‖ ^ 2 / 2
  --> ⊢ (long)
  refine IsObservable.affords_normal (h.isObservable_progress ht hs) ((congrArg (IsNormal _ _)
    (Finset.sum_congr rfl fun i hi => Finset.sum_congr rfl fun j hj => ?_)).mp
    (h.state.isNormal_sum _ _ _)) var pos (div_pos (h.steep 0 two_pos) (sqrt_pos.2 var))
  --> i : ℕ;  hi : i ∈ Finset.range (path_length t);  j : ℕ;  hj : j ∈ Finset.range (path_length t)
  --> ⊢ (long)
  rw [Finset.mem_range] at hi hj
  --> hi : i < path_length t;  hj : j < path_length t  ⊢ (long)
  obtain ⟨num, eq⟩ := h.path_sub (k := i + side) (l := j + side) ht (by omega) (by omega)
  --> num : IsNumbered (testedPath t (i + side) - testedPath t (j + side))
  --> eq : path_site t (i + side) + site_origin - path_site t (j + side) = siteNumber (testedPath t (i + side) - testedPath t (j + side))
  --> ⊢ (long)
  simp only [Finset.sum_range, eq, h.cov_eq num, site_position_eq, h.step_eq ht hi, h.step_eq ht hj]
  interval_cases side <;> simp [-map_sub]

/-- The upper bound that the certificate proves. -/
theorem energyBelow (hd : lattice_dim = d) {e : Fin d → Point d} (he : 0 < cellVolume e)
    (spare : 0 < gauss_spare (cellVolume e)) {b : ℝ} (hb : gauss_bound (cellVolume e) < b) :
    EnergyBelow e (· / 2) b := by
  subst hd
  --> e : Fin lattice_dim → Point lattice_dim
  have tests := h.canIdentify (c₂ := gauss_pair_price 0) (l₂ := gauss_pair_price 1) h.affords_leash
    (fun _ => h.affords_pair) fun _ ht => affords_not_follows fun _ => h.affords_path ht
  exact h.toCycleFacts.energyBelow (h.kinetic_eq ▸ h.state.isCrystalState)
    (fun _ => h.mem_reach.1) h.room tests
    (h.potentialLe _ h.meanLe_near fun _ => h.meanLe_far) he rfl spare hb

/-- So `b` is not a lower bound. -/
theorem not_energyAtLeast (hd : lattice_dim = d) {e : Fin d → Point d} (he : 0 < cellVolume e)
    (spare : 0 < gauss_spare (cellVolume e)) {b : ℝ} (hb : gauss_bound (cellVolume e) < b) :
    ¬EnergyAtLeast e (· / 2) b :=
  (h.energyBelow hd he spare hb).not_energyAtLeast

end GaussFacts

end Jellium.Crystal

end Crystal.GaussFacts

/-! # The bounds for our system -/

open Jellium Numerics

theorem cell_volume_eq : cell_volume = cellVolume edge := by
  rw [cellVolume, Matrix.det_fin_two]
  rfl

theorem main : Facts → Claim (-0.024912762) ∧ ¬Claim (-0.024295727) := by
  rintro ⟨split1, split2, split3, split4, split5, marks1, marks2, marks3, marks4, marks5, marks6,
    marks7, forms1, forms2, forms3, forms4, forms5, forms6, forms7, forms8, forms9, bells1, bells2,
    bells3, bells4, bells5, lattice1, lattice2, lattice3, lattice4, lattice5, cavity1, cavity2,
    cavity3, cavity4, cavity5, cavity6, cycles1, cycles2, cycles3, cycles4, cycles5, gauss1, gauss2,
    gauss3, gauss4, gauss5, gauss6, gauss7, gauss8, positive, splitDim, lower, crystalDim, spare,
    upper, -⟩
  --> split1 : split_dim = 2 ∨ split_dim = 3;  split2 : 0 < split_alpha;  split3 : 0 < split_length
  --> split4 : ∀ j < split_terms, 0 < split_width j
  --> split5 : ∀ m < split_floor_terms, 0 ≤ split_floor_rate m
  --> marks1 : marks_last % 3 = 2 ∧ 0 < marks_degree ∧ 2 * marks_last + 4 * marks_degree + marks_features < 1000
  --> marks2 : ∀ m < marks_rates, 0 < marks_rate m
  --> marks3 : ∀ u < marks_features, marks_feature_mark u ≤ marks_last ∧ marks_feature_power u < marks_degree
  --> marks4 : ∀ kind < 2, ∀ r < marks_rules kind, marks_index kind r 0 ≤ marks_last ∧ marks_index kind r 1 ≤ marks_last ∧ marks_power kind r 0 < marks_degree ∧ marks_rank (marks_index kind r 0) = marks_level kind r ∧ marks_rank (marks_index kind r 1) = marks_level kind r
  --> marks5 : ∀ r < marks_rules 1, marks_index 1 r 1 ≠ 0 ∧ marks_index 1 r 1 ≠ 2
  --> marks6 : ∀ r < marks_rules 2, ∀ side < 2, marks_index 2 r side < marks_features ∧ (marks_level 2 r < 3 ∨ marks_rank (marks_wave_mark r side) = 0)
  --> marks7 : ∀ r < marks_rules 3, marks_level 3 r < 2 ∧ marks_level 3 r ≤ marks_in_slot (marks_index 3 r 0) % 3 ∧ marks_power 3 r 0 + 1 < marks_degree ∧ marks_power 3 r 1 + 1 < marks_degree ∧ marks_index 3 r 0 ≤ 2 * marks_last ∧ marks_in_slot (marks_index 3 r 0) ≠ 2 ∧ (marks_index 3 r 0 = 0 ∨ marks_last < marks_index 3 r 0 ∨ marks_index 3 r 0 % 3 = 1 ∧ 3 < marks_index 3 r 0)
  --> forms1 : 2 ≤ form_dim ∧ forms_nodes 0 = form_count * forms_sectors
  --> forms2 : ∀ s < forms_nodes 0, (∀ i < forms_rows s, forms_row s i < form_size (forms_form s)) ∧ ∀ j < form_size (forms_form s), form_rank (forms_form s) j ≤ 2 ∧ ((∑ i ∈ Finset.range (forms_rows s), if forms_row s i = j then 1 else 0) = 1 ∨ form_rank (forms_form s) j < s % forms_sectors)
  --> forms4 : ∀ s < forms_nodes 0, ∀ i < forms_rows s, ∀ j < i + 1, ∀ c < form_rates (forms_form s) * 11, (∑ k ∈ Finset.range (forms_run s (forms_cell i j)), if forms_code s (forms_term s i j k) = c then 1 else 0) = 1 ∨ ∀ a < forms_degree s 0, ∀ b < forms_degree s 1, forms_folded s i j (c / 11) (c % 11) a b = 0
  --> forms5 : ∀ s < forms_nodes 0, forms_radius (forms_first 0 s) = 0 ∧ 0 < forms_radius (forms_last s) ∧ ∀ w < forms_shapes, forms_power s w < 11 ∧ ↑(forms_power s w) ≤ 2 * forms_excess s w * forms_radius (forms_last s) ^ 2
  --> forms6 : ∀ v < forms_nodes 1, 0 ≤ forms_radius v ∧ ∀ i < forms_rows (forms_parent 1 v), 0 < forms_scale v i
  --> forms7 : ∀ level < 4, ∀ v < forms_nodes level, 0 < forms_children level v ∧ ∀ k < forms_children level v, forms_first level v + k < forms_nodes (level + 1) ∧ forms_parent (level + 1) (forms_first level v + k) = v
  --> forms8 : ∀ level < 3, ∀ v < forms_nodes (level + 1), forms_length (level + 1) v ≤ 1 ∨ forms_knot (level + 1) v 0 = 0 ∧ forms_knot (level + 1) v (forms_children (level + 1) v + 1 - forms_length (level + 1) v) = 1 ∧ ∀ k < forms_children (level + 1) v - 1, forms_knot (level + 1) v k ≤ forms_knot (level + 1) v (k + 1)
  --> forms9 : ∀ v < forms_nodes 4, psd (forms_rows (forms_task 4 v)) fun i j => if j ≤ i then forms_leaf v (forms_cell i j) - if i = j then forms_slack (forms_piece 4 v) i else 0 else 0
  --> bells1 : ∀ f < bells_count, ∀ j < bells_terms, 0 ≤ bells_rate f j ∧ ∀ m < bells_length, bells_power f j m < bells_degree
  --> bells2 : ∀ f < bells_count, bells_knot f 0 = 0 ∧ 0 < bells_end f ∧ ∀ i < bells_pieces, 0 ≤ bells_knot f i
  --> bells3 : ∀ f < bells_count, ∀ i < bells_pieces, ∀ l < bells_size + 1, bells_error f i * bells_choose bells_size l ≤ ∑ k ∈ Finset.range bells_size, bells_taylor f i k * bells_choose (bells_size - k) l
  --> bells4 : ∀ f < bells_count, ∀ j < bells_terms, ∀ m < bells_length, bells_kind f j = 0 ∧ ↑(bells_power f j m) ≤ 2 * (bells_rate f j ^ 2 - bells_decay f) * bells_end f ^ 2 ∨ 0 ≤ bells_coeff f j m
  --> bells5 : ∀ f < bells_count, 0 ≤ ∑ j ∈ Finset.range bells_terms, ∑ m ∈ Finset.range bells_length, (if bells_kind f j = 0 ∧ bells_rate f j ^ 2 < bells_decay f then bells_coeff f j m else min (bells_coeff f j m) 0) * bells_end f ^ bells_power f j m * Real.exp (-(bells_rate f j * bells_end f) ^ 2)
  --> lattice1 : lattice_dim = 2 ∨ lattice_dim = 3;  lattice2 : 0 < lattice_volume
  --> lattice3 : 0 < lattice_spacing
  --> lattice4 : ∀ j < lattice_dim, psd lattice_dim fun k l => ∑ c ∈ Finset.range lattice_dim, lattice_edge k c * lattice_edge l c - if k = j ∧ l = j then lattice_spacing ^ 2 else 0
  --> lattice5 : 0 < site_leash ∧ 2 * site_leash < site_reach
  --> cavity1 : cavity_inner ≤ cavity_radius ∧ cavity_radius < site_reach ∧ cavity_radius < cavity_cutoff
  --> cavity2 : 0 < cavity_edge ∧ 0 < cavity_beta ∧ cavity_beta * cavity_edge ≤ Real.pi
  --> cavity3 : ∀ k < lattice_dim, √(∑ l ∈ Finset.range lattice_dim, lattice_edge k l ^ 2) ≤ cavity_edge
  --> cavity4 : 0 ≤ cavity_quadratic ∧ 0 ≤ cavity_quartic
  --> cavity5 : psd lattice_dim fun k l => (if k = l then cavity_quadratic - cavity_sum 1 else 0) - cavity_form 2 k l
  --> cavity6 : psd lattice_dim fun k l => (if k = l then cavity_mixed else 0) - cavity_form 4 k l
  --> cycles1 : 2 * site_leash ≤ cycle_window ∧ 2 * cycle_window < site_reach
  --> cycles2 : ∀ t < path_leaves, ∀ k < path_length t + 1, path_site t k < site_count ∧ site_distance (path_site t k) ≤ cycle_window
  --> cycles3 : ∀ t < path_leaves, path_anchor t ≤ path_length t ∧ path_site t (path_anchor t) = site_origin
  --> cycles4 : path_length path_root = 0
  --> cycles5 : ∀ t < path_root + 1, t < path_leaves ∨ ∀ n < site_count, path_allows t n = 0 ∨ path_child t n < t ∧ path_length (path_child t n) = path_length t + 1 ∧ path_step (path_child t n) (path_length t) = n ∧ ∀ k < path_length t, path_step (path_child t n) k = path_step t k
  --> gauss1 : 0 < gauss_noise ∧ 0 ≤ gauss_range ∧ 3 * gauss_range < site_reach
  --> gauss2 : 2 * gauss_range + 2 * cycle_window ≤ cavity_radius
  --> gauss3 : gauss_node 0 = 0 ∧ 0 < gauss_node gauss_panels
  --> gauss4 : ∀ j < gauss_panels, 0 ≤ gauss_node j ∧ gauss_node j < gauss_node (j + 1)
  --> gauss5 : ∀ i < 2, 0 < gauss_steep i;  gauss6 : ∀ k < lattice_dim, 0 < gauss_cov site_origin k k
  --> gauss7 : ∀ n < site_origin, site_is_step n = 0 ∨ 0 < gauss_along 1 n ∧ 0 < gauss_across_variance n
  --> gauss8 : ∀ t < path_leaves, ∀ side < 2, 0 < gauss_path_variance t side ∧ 0 < path_threshold t
  --> positive : 0 < cell_volume;  splitDim : split_dim = 2
  --> lower : -24912762e-9 < marks_mu + split_bound cell_volume;  crystalDim : lattice_dim = 2
  --> spare : 0 < gauss_spare cell_volume;  upper : gauss_bound cell_volume < -24295727e-9
  rw [cell_volume_eq] at positive lower spare upper
  --> positive : 0 < cellVolume edge;  lower : -24912762e-9 < marks_mu + split_bound (cellVolume edge)
  --> spare : 0 < gauss_spare (cellVolume edge);  upper : gauss_bound (cellVolume edge) < -24295727e-9
  constructor
  --> ⊢ Claim (-24912762e-9)
  · exact MarksFacts.energyAtLeast ⟨marks1, marks2, marks3, marks4, marks5, marks6, marks7⟩
      ⟨forms1, forms2, forms3, forms4, forms5, forms6, forms7, forms8, forms9⟩
      ⟨split1, split2, split3, split4, split5⟩
      ⟨bells1, bells2, bells3, bells4, bells5⟩ splitDim positive (· / 2) lower
  --> ⊢ ¬Claim (-24295727e-9)
  · have lattice : Crystal.LatticeFacts :=
      ⟨lattice1, lattice2, lattice3, lattice4, lattice5⟩
    have cavity : Crystal.CavityFacts := ⟨lattice, cavity1, cavity2, cavity3, cavity4, cavity5, cavity6⟩
    have cycles : Crystal.CycleFacts := ⟨cavity, cycles1, cycles2, cycles3, cycles4, cycles5⟩
    have gauss : Crystal.GaussFacts :=
      ⟨cycles, gauss1, gauss2, gauss3, gauss4, gauss5, gauss6, gauss7, gauss8⟩
    exact gauss.not_energyAtLeast crystalDim positive spare upper
```
